# Confined CN⁵⁺: bounds proved in Lean

## Problem

I want rigorous lower and upper bounds on the ground-state energy of CN⁵⁺ with its nuclei 1.1 bohr apart under confinement, in hartree. A hard wall, on which the wave function vanishes, keeps the electrons between the planes x = ±1.1 bohr. Otherwise the Hamiltonian is the nonrelativistic Coulomb one, with fixed point nuclei, and the energy includes their repulsion. The Lean file below gives their positions in bohr.

## Result

The exact value is between -79.90592 and -79.58756. The bounds differ by 0.4% of the size of the lower one.

## The claim in Lean 4

```lean
import Mathlib

open MeasureTheory

abbrev Space := EuclideanSpace ℝ (Fin 3)

/-- `N` quantum particles: their masses, their potential energy, and a condition on their wave function. -/
structure Particles (N : ℕ) where
  mass : Fin N → ℝ
  potential : (Fin N → Space) → ℝ
  Allowed : ((Fin N → Space) → ℝ) → Prop

def Particles.IsState {N : ℕ} (S : Particles N) (ψ : (Fin N → Space) → ℝ) : Prop :=
  ContDiff ℝ (⊤ : ℕ∞) ψ ∧ HasCompactSupport ψ ∧ S.Allowed ψ ∧ ∫ x, ψ x ^ 2 = 1

noncomputable def kinetic {N : ℕ} (mass : Fin N → ℝ) (ψ : (Fin N → Space) → ℝ)
    (x : Fin N → Space) : ℝ :=
  ∑ i, ∑ k, fderiv ℝ ψ x (Pi.single i (EuclideanSpace.single k 1)) ^ 2 / (2 * mass i)

noncomputable def Particles.energy {N : ℕ} (S : Particles N) (ψ : (Fin N → Space) → ℝ) : ℝ :=
  ∫ x, (kinetic S.mass ψ x + S.potential x * ψ x ^ 2)

noncomputable def Particles.groundEnergy {N : ℕ} (S : Particles N) : ℝ :=
  sInf (S.energy '' {ψ | S.IsState ψ})

/-- The Pauli principle for electrons, of which the first `up` have spin up and the rest spin down. -/
def Pauli {N : ℕ} (up : ℕ) (ψ : (Fin N → Space) → ℝ) : Prop :=
  ∀ i j : Fin N, i ≠ j → (i.val < up ↔ j.val < up) → ∀ x, ψ (x ∘ Equiv.swap i j) = -ψ x

/-- The Coulomb energy of electrons at `x`, among nuclei given as (charge, position). -/
noncomputable def coulomb {N : ℕ} (nuclei : List (ℝ × Space)) (x : Fin N → Space) : ℝ :=
  ∑ i, ((∑ j ∈ Finset.Iio i, 1 / ‖x i - x j‖) - (nuclei.map fun n => n.1 / ‖x i - n.2‖).sum)

/-- The Coulomb repulsion of the nuclei, with each pair counted once. -/
noncomputable def nuclearRepulsion : List (ℝ × Space) → ℝ
  | [] => 0
  | n :: rest => (rest.map fun m => n.1 * m.1 / ‖n.2 - m.2‖).sum + nuclearRepulsion rest

/-- `N` electrons, `up` of them with spin up, among fixed nuclei. -/
noncomputable def molecule (N up : ℕ) (nuclei : List (ℝ × Space)) : Particles N where
  mass _ := 1
  potential x := coulomb nuclei x + nuclearRepulsion nuclei
  Allowed := Pauli up

/-- The same particles, with a further condition on their wave function. -/
def Particles.restrict {N : ℕ} (S : Particles N) (P : ((Fin N → Space) → ℝ) → Prop) : Particles N :=
  { S with Allowed := fun ψ => S.Allowed ψ ∧ P ψ }

/-- The same particles, with `V` added to their potential energy. -/
def Particles.perturb {N : ℕ} (S : Particles N) (V : (Fin N → Space) → ℝ) : Particles N :=
  { S with potential := fun x => S.potential x + V x }

/-- The energy levels, by the min-max principle. They are counted from 0, with multiplicity. -/
noncomputable def Particles.level {N : ℕ} (S : Particles N) (k : ℕ) : ℝ :=
  sInf {E | ∃ ψ : Fin (k + 1) → (Fin N → Space) → ℝ, ∀ c : Fin (k + 1) → ℝ, ∑ a, c a ^ 2 = 1 →
    S.IsState (∑ a, c a • ψ a) ∧ S.energy (∑ a, c a • ψ a) ≤ E}

noncomputable def mean {N : ℕ} (f ψ : (Fin N → Space) → ℝ) : ℝ :=
  ∫ x, f x * ψ x ^ 2

/-- The value of `A` in the ground state, or its least value if there are several: the lower limit of
`A ψ` as the energy of `ψ` tends to the lowest. -/
noncomputable def Particles.groundValue {N : ℕ} (S : Particles N) (A : ((Fin N → Space) → ℝ) → ℝ) : ℝ :=
  sSup {a | ∃ ε > 0, ∀ ψ, S.IsState ψ → S.energy ψ ≤ S.groundEnergy + ε → a ≤ A ψ}

/-- The same particles, kept inside `region` by a hard wall. -/
def Particles.confine {N : ℕ} (S : Particles N) (region : Set Space) : Particles N :=
  S.restrict fun ψ => ∀ x, ψ x ≠ 0 → ∀ i, x i ∈ region

noncomputable def nuclei : List (ℝ × Space) :=
  [(7, !₂[0, 0, -0.508]), (6, !₂[0, 0, 0.592])]

def region : Set Space :=
  {r | |r 0| < 1.1}

noncomputable def quantity : ℝ :=
  ((molecule 8 4 nuclei).confine region).groundEnergy

def Claim (bound : ℝ) : Prop :=
  bound ≤ quantity
```

## Numerical facts

These assertions were checked in ball arithmetic. The proof assumes them, as the proposition `Facts` about exact real numbers, with their definitions in the namespace `Numerics`. A body of `...` stands for an array in the certificate.

```python
# Left out here: 52 repetitive lines, which define qm_gauss_derivative, qm_gauss_coefficient, qm_boys_down, qm_hermite_coulomb, qm_cell, qm_below_gaussian, qm_below_shell, qm_below_soft, qm_below_power, qm_below_poles.

def mo(k: Nat, n: Nat, u: Real, v: Real, p: Real, q: Real, e: Real, f: Real) -> Real:
    return q if k==0 else mo(k-1,n+1,u,v,q,u*q+v*(n*p-e+f),1.1*e,-1.1*f)
def gz(a: Real, b: Real, k: Real) -> Real:
    return exp(k+b*b/(4*a))*sqrt(pi/a)
def g0(s: Nat, a: Real, u: Real) -> Real:
    return real(1) if s==0 else (erf(sqrt(a)*(1.1-u))-erf(sqrt(a)*(-1.1-u)))/2
def gE(s: Nat, a: Real, y: Real) -> Real:
    return real(0) if s==0 else exp(-a*y**2)/sqrt(pi/a)
def dl(i: Nat, j: Nat) -> Real:
    return real(1) if i==j else real(0)
def tri(i: Nat) -> Nat:
    return i*(i+1)//2
@table(2900000)
def trow(u: Nat) -> Nat:
    return 0 if u==0 else (trow(u-1)+1 if tri(trow(u-1)+1)<=u else trow(u-1))
def tcol(u: Nat) -> Nat:
    return u-tri(trow(u))
def tx(i: Nat, j: Nat) -> Nat:
    return tri(max(i,j))+min(i,j)
def sz(i: Nat) -> Nat: ...
def nf(w: Nat, d: Nat) -> Nat: ...
def fdeg(w: Nat, d: Nat, i: Nat) -> Nat: ...
def pidx(w: Nat, d: Nat, g: Nat, a: Nat) -> Nat: ...
def bn(w: Nat, g: Nat) -> Nat: ...
def ogd(w: Nat, r: Nat) -> Nat: ...
def old(w: Nat, r: Nat) -> Nat: ...
def no(w: Nat) -> Nat: ...
def kn(q: Nat) -> Nat: ...
def fad(w: Nat, d: Nat, i: Nat) -> Real: ...
def fcd(w: Nat, d: Nat, i: Nat) -> Real: ...
def fpd(w: Nat, d: Nat, i: Nat, m: Nat) -> Real: ...
def ktd(q: Nat, k: Nat) -> Real: ...
def kw(q: Nat, k: Nat) -> Real: ...
def CA(r: Nat, a: Nat) -> Real: ...
def CU(r: Nat, a: Nat) -> Real: ...
NF = max(max(nf(0,2),nf(1,2)),max(nf(2,2),nf(0,1)))
@table(3,3,NF)
def fa(w: Nat, d: Nat, i: Nat) -> Real:
    return max(fad(w,d,i),0.001)
@table(3,3,NF)
def fb(w: Nat, d: Nat, i: Nat) -> Real:
    return real(0) if d<2 else 2*fa(w,d,i)*fcd(w,d,i)
@table(3,3,NF)
def fk(w: Nat, d: Nat, i: Nat) -> Real:
    return -fa(w,d,i)*fcd(w,d,i)**2
def co0(w: Nat, d: Nat, i: Nat, m: Nat) -> Real:
    return real(0) if d<2 and m%2!=i%2 else fpd(w,d,i,m)
def nc(w: Nat, d: Nat, i: Nat) -> Nat:
    return fdeg(w,d,i)+2 if w!=0 and d==0 else fdeg(w,d,i)
@table(3,3,NF,20)
def co1(w: Nat, d: Nat, i: Nat, l: Nat) -> Real:
    return sum((co0(w,d,i,m)*(dl(m,l)*1.21-dl(m+2,l))) for m in range(fdeg(w,d,i))) if w!=0 and d==0 else co0(w,d,i,l)
@table(3,3,NF,20)
def co2(w: Nat, d: Nat, i: Nat, l: Nat) -> Real:
    return sum((co1(w,d,i,m)*(dl(m-1,l)*m+dl(m,l)*fb(w,d,i)-dl(m+1,l)*(2*fa(w,d,i)))) for m in range(nc(w,d,i)))
@table(3,3,NF,20)
def co3(w: Nat, d: Nat, i: Nat, l: Nat) -> Real:
    return sum((co2(w,d,i,m)*(dl(m-1,l)*m+dl(m,l)*fb(w,d,i)-dl(m+1,l)*(2*fa(w,d,i)))) for m in range(nc(w,d,i)+1))
def px(w: Nat, d: Nat, g: Nat, a: Nat) -> Nat:
    return 2*pidx(w,d,g,a)+(g%2 if d==0 else g//2%2) if d<2 else pidx(w,d,g,a)
def og(w: Nat, r: Nat) -> Nat:
    return ogd(w,r)%4
def ol(w: Nat, r: Nat) -> Nat:
    return min(old(w,r),bn(w,og(w,r)))
def nb(w: Nat) -> Nat:
    return max(max(bn(w,0),bn(w,1)),max(bn(w,2),bn(w,3)))
def kt(q: Nat, k: Nat) -> Real:
    return real(0) if k==0 else abs(ktd(q,k))
def KG(q: Nat, r: Real) -> Real:
    return sum((kw(q,k)*exp(-kt(q,k)*r**2)) for k in range(kn(q)+1))
def gx(g: Nat, h: Nat) -> Nat:
    return (g+h)%2+2*((g//2+h//2)%2)

def oq(o: Nat) -> Nat:
    return 0 if o==1 else 1
def oA(o: Nat) -> Real:
    return 7 if o==1 else 13.15 if o==2 else 0 if o==3 else 7/1.00001
def oB(o: Nat) -> Real:
    return 6 if o==1 else 0 if o==2 else 13.15 if o==3 else 6/1.00001
def os(o: Nat) -> Real:
    return 1 if o==0 else 2 if o==1 else 0 if o==4 else (13.15/7)**2/2
def ok(o: Nat) -> Nat:
    return 1 if o==0 else 4+(kn(oq(o))+1)
def oe(k: Nat, d: Nat) -> Nat:
    return 2 if 4<=k and d==2 else 1
def ow(o: Nat, k: Nat, d: Nat, e: Nat) -> Real:
    return real(1) if d<2 else os(o) if k==0 else -1/2 if k<4 else -kw(oq(o),k-4)*(oA(o) if e==0 else oB(o))
def ot(o: Nat, k: Nat) -> Real:
    return real(0) if k<4 else kt(oq(o),k-4)
def oc(d: Nat, e: Nat) -> Real:
    return real(0) if d<2 else -0.508 if e==0 else 0.592
def oN(w: Nat, d: Nat, i: Nat, k: Nat) -> Nat:
    return nc(w,d,i)+2 if k==d+1 else nc(w,d,i)
def oC(w: Nat, d: Nat, i: Nat, k: Nat, m: Nat) -> Real:
    return co3(w,d,i,m) if k==d+1 else co1(w,d,i,m)
@table(5,66)
def oT(o: Nat, k: Nat) -> Real:
    return ot(o,k)
@table(5,66,3,2)
def oU(o: Nat, k: Nat, d: Nat, e: Nat) -> Real:
    return 2*ot(o,k)*oc(d,e)
@table(5,66,3,2)
def oV(o: Nat, k: Nat, d: Nat, e: Nat) -> Real:
    return ot(o,k)*oc(d,e)**2
@table(5,66,3,2)
def oW(o: Nat, k: Nat, d: Nat, e: Nat) -> Real:
    return ow(o,k,d,e)
def I0(s: Nat, d: Nat, w: Nat, o: Nat, i: Nat, k: Nat, e: Nat, W: Nat, O: Nat, j: Nat, l: Nat, f: Nat) -> Real:
    a = (fa(w,d,i)+oT(o,k))+(fa(W,d,j)+oT(O,l))
    b = (fb(w,d,i)+oU(o,k,d,e))+(fb(W,d,j)+oU(O,l,d,f))
    u = b/(2*a)
    v = 1/(2*a)
    z0 = g0(s,a,u)
    z1 = gE(s,a,1.1-u)
    z2 = gE(s,a,-1.1-u)
    @table(oN(w,d,i,k)+oN(W,d,j,l)-1)
    def mm(n: Nat) -> Real:
        return mo(n,0,u,v,0,z0,z1,z2)
    return gz(a,b,(fk(w,d,i)-oV(o,k,d,e))+(fk(W,d,j)-oV(O,l,d,f)))*sum((oC(w,d,i,k,m)*sum((oC(W,d,j,l,n)*mm(m+n)) for n in range(oN(W,d,j,l)))) for m in range(oN(w,d,i,k)))
def I1(s: Nat, d: Nat, w: Nat, o: Nat, i: Nat, k: Nat, W: Nat, O: Nat, j: Nat, l: Nat) -> Real:
    return real(0) if d<2 and i%2!=j%2 else sum((oW(o,k,d,e)*I0(s,d,w,o,i,k,e,W,O,j,l,f)*oW(O,l,d,f)) for e in range(oe(k,d)) for f in range(oe(l,d)))

def pn(w: Nat, d: Nat, u: Nat) -> Nat:
    return nc(w,d,trow(u))+nc(w,d,tcol(u))-1
NU = tri(max(nf(1,2),sz(2)))
@table(2,3,NU)
def pa(w: Nat, d: Nat, u: Nat) -> Real:
    return fa(w,d,trow(u))+fa(w,d,tcol(u))
@table(2,3,NU)
def pb(w: Nat, d: Nat, u: Nat) -> Real:
    return fb(w,d,trow(u))+fb(w,d,tcol(u))
@table(2,3,NU)
def pk(w: Nat, d: Nat, u: Nat) -> Real:
    return fk(w,d,trow(u))+fk(w,d,tcol(u))
@table(2,3,NU,36)
def pc(w: Nat, d: Nat, u: Nat, l: Nat) -> Real:
    return sum((co1(w,d,trow(u),m)*sum((co1(w,d,tcol(u),n)*dl(m+n,l)) for n in range(nc(w,d,tcol(u))))) for m in range(nc(w,d,trow(u))))
def vc(w: Nat, d: Nat, u: Nat, t: Real, m: Nat) -> Real:
    a = pa(w,d,u)+t
    return (t/a)**m*gz(a,pb(w,d,u),pk(w,d,u))*sum((pc(w,d,u,l)*(choose(l,m)*mo(l-m,0,pb(w,d,u)/(2*a),1/(2*a),0,1,0,0))) for l in range(pn(w,d,u)))
def ky(c: Nat) -> Nat:
    return (4-c%4 if c%4==0 or c%4==3 else c%4+1)*1000+c//4
def kk(a: Nat, b: Nat) -> Nat:
    return max(ky(a),ky(b))
def th(x: Nat, y: Nat) -> Real:
    return real(0) if x<y else 0.5 if x==y else real(1)
def pu(w: Nat, d: Nat, a: Nat, b: Nat) -> Nat:
    return tx(px(w,d,a%4,a//4),px(w,d,b%4,b//4))

def mesh(i: Nat) -> Real: ...
def kP(q: Nat, c: Real, y: Real, z: Real, r: Real, R: Real, k: Nat) -> Real:
    return qm_below_poles(y,z,6,r,R,k)+sum((qm_below_gaussian(c*kw(q,j+1),kt(q,j+1),6,r,R,k)) for j in range(kn(q)))
def kM(q: Nat, c: Real, y: Real, z: Real, i: Nat) -> Real:
    return kP(q,c,y,z,mesh(i),mesh(i+1),0)+sum((min(real(0),kP(q,c,y,z,mesh(i),mesh(i+1),k+1))) for k in range(6))
def gr(i: Nat) -> Real:
    return exp(i*0.000005)/100
assert mesh(0)==0 and mesh(20000)==0
assert all((0-0.999988*kw(0,0)<=kM(0,0.999988,0.00000011,-1,i)) for i in range(20000))
assert all((-0.0065-(-1)*kw(0,0)<=kM(0,-1,0,13.15/13,i)) for i in range(20000))
assert all((0-(-1)*kw(1,0)<=kM(1,-1,0,1,i)) for i in range(20000))
assert all((0-1.00001*kw(3,0)<=kM(3,1.00001,0.00000017,-1,i)) for i in range(20000))
assert all((kw(2,j+1)<=0) for j in range(kn(2))) and 0.01<=KG(2,0) and 100<=KG(2,gr(2200000))
assert all((gr(i+1)<=KG(2,gr(i))*(1+0.01*gr(i+1))) for i in range(2200000))

def occ(i: Nat, k: Nat) -> Nat: ...
def sed(j: Nat) -> Nat: ...
def cco(i: Nat) -> Real: ...
MU = no(1)
ND = sz(7)
NE = ND*28
def sk(x: Nat, i: Nat) -> Nat:
    return i if i<x else i+1
def ty(t: Nat) -> Nat:
    return 0 if t<1 else 1 if t<3 else 2 if t<6 else 3 if t<10 else 4 if t<15 else 5 if t<21 else 6
def tz(t: Nat) -> Nat:
    return t-tri(ty(t))
@table(NE)
def se(j: Nat) -> Nat:
    return 0+sed(0) if j==0 else (se(j-1)+sed(j))%NE
def eK(e: Nat, i: Nat) -> Nat:
    return occ(e//28,sk(tz(e%28),sk(ty(e%28),i)))
@table(NE)
def eP(e: Nat) -> Nat:
    return occ(e//28,tz(e%28))
@table(NE)
def eQ(e: Nat) -> Nat:
    return occ(e//28,ty(e%28)+1)
@table(NE)
def eC(e: Nat) -> Real:
    return cco(e//28)*(-1)**(tz(e%28)+ty(e%28))
@table(NE)
def key(e: Nat) -> Nat:
    return sum((eK(e,i)*256**i) for i in range(6))
@table(NE)
def wl(j: Nat) -> Nat:
    return 0 if j==0 else (wl(j-1) if key(se(j-1))==key(se(j)) else j)
@table(NE)
def wr(i: Nat) -> Nat:
    return NE if i==0 else (wr(i-1) if key(se(NE-i))==key(se(NE-i-1)) else NE-i)
def wh(j: Nat) -> Nat:
    return wr(NE-1-j)
assert MU<=128 and all((all((occ(i,k)<2*MU) for k in range(8)) and all((occ(i,l)<occ(i,k)) for k in range(8) for l in range(k)) and sum((1 if occ(i,k)%2==0 else 0) for k in range(8))==4 and sum((1 if occ(i,k)%2==1 else 0) for k in range(8))==4) for i in range(ND))
assert all((se(j)<NE and wh(j)<=NE and wl(j)<=j and (wl(j)==0 or key(se(wl(j)-1))<key(se(j))) and (wh(j)==NE or key(se(j))<key(se(wh(j))))) for j in range(NE))
assert all((key(se(j))<key(se(j+1)) or (key(se(j))==key(se(j+1)) and se(j)<se(j+1))) for j in range(NE-1))

@table(nf(1,0),nf(1,0),ok(0),ok(0))
def vSt0(i: Nat, j: Nat, k: Nat, l: Nat) -> Real:
    return real(0) if 1==1 and 0==0 and i<j else I1(1,0,1,0,i,k,1,0,j,l)
def vSg0(i: Nat, j: Nat, k: Nat, l: Nat) -> Real:
    return vSt0(j,i,l,k) if 1==1 and 0==0 and i<j else vSt0(i,j,k,l)
@table(nf(1,1),nf(1,1),ok(0),ok(0))
def vSt1(i: Nat, j: Nat, k: Nat, l: Nat) -> Real:
    return real(0) if 1==1 and 0==0 and i<j else I1(0,1,1,0,i,k,1,0,j,l)
def vSg1(i: Nat, j: Nat, k: Nat, l: Nat) -> Real:
    return vSt1(j,i,l,k) if 1==1 and 0==0 and i<j else vSt1(i,j,k,l)
@table(nf(1,2),nf(1,2),ok(0),ok(0))
def vSt2(i: Nat, j: Nat, k: Nat, l: Nat) -> Real:
    return real(0) if 1==1 and 0==0 and i<j else I1(0,2,1,0,i,k,1,0,j,l)
def vSg2(i: Nat, j: Nat, k: Nat, l: Nat) -> Real:
    return vSt2(j,i,l,k) if 1==1 and 0==0 and i<j else vSt2(i,j,k,l)
def vSv(g: Nat, a: Nat, b: Nat) -> Real:
    x = px(1,0,g,a)
    y = px(1,1,g,a)
    z = px(1,2,g,a)
    X = px(1,0,g,b)
    Y = px(1,1,g,b)
    Z = px(1,2,g,b)
    return sum((vSg0(x,X,k,l)*vSg1(y,Y,k,l)*vSg2(z,Z,k,l)) for k in range(ok(0)) for l in range(ok(0)))
@table(4,nb(1),nb(1))
def vSp(g: Nat, a: Nat, b: Nat) -> Real:
    return (real(0) if 1==1 and 0==0 and a<b else vSv(g,a,b)) if a<bn(1,g) and b<bn(1,g) else real(0)
def vSq(g: Nat, a: Nat, b: Nat) -> Real:
    return vSp(g,b,a) if 1==1 and 0==0 and a<b else vSp(g,a,b)
def um(g: Nat) -> Nat: ...
def ul(r: Nat) -> Nat: ...
def Cr(g: Nat, i: Nat, a: Nat) -> Real: ...
def UB() -> Real: ...
@table(4,um(0),nb(1))
def GV(g: Nat, i: Nat, p: Nat) -> Real:
    return sum((vSq(g,p,q)*Cr(g,i,q)) for q in range(bn(1,g)))
@table(4,um(0),um(0))
def GW(g: Nat, i: Nat, j: Nat) -> Real:
    return sum((Cr(g,j,p)*GV(g,i,p)) for p in range(bn(1,g)))-sum((GW(g,k,j)*GW(g,k,i)/GW(g,k,k)) for k in range(i))
@table(4,um(0),nb(1))
def GU(g: Nat, i: Nat, p: Nat) -> Real:
    return (Cr(g,i,p)-sum((GW(g,k,i)/sqrt(GW(g,k,k))*GU(g,k,p)) for k in range(i)))/sqrt(GW(g,i,i))
@table(MU,nb(1))
def CV(r: Nat, a: Nat) -> Real:
    return GU(og(1,r),ul(r),a)
assert all((0<GW(g,i,i)) for g in range(4) for i in range(um(g)))
assert all((ol(1,r)==bn(1,og(1,r)) and ul(r)<um(og(1,r)) and all((r==s or og(1,r)!=og(1,s) or ul(r)!=ul(s)) for s in range(MU))) for r in range(MU))
@table(nf(1,0),nf(1,0),ok(0),ok(4))
def vHt0(i: Nat, j: Nat, k: Nat, l: Nat) -> Real:
    return real(0) if 1==1 and 0==4 and i<j else I1(1,0,1,0,i,k,1,4,j,l)
def vHg0(i: Nat, j: Nat, k: Nat, l: Nat) -> Real:
    return vHt0(j,i,l,k) if 1==1 and 0==4 and i<j else vHt0(i,j,k,l)
@table(nf(1,1),nf(1,1),ok(0),ok(4))
def vHt1(i: Nat, j: Nat, k: Nat, l: Nat) -> Real:
    return real(0) if 1==1 and 0==4 and i<j else I1(0,1,1,0,i,k,1,4,j,l)
def vHg1(i: Nat, j: Nat, k: Nat, l: Nat) -> Real:
    return vHt1(j,i,l,k) if 1==1 and 0==4 and i<j else vHt1(i,j,k,l)
@table(nf(1,2),nf(1,2),ok(0),ok(4))
def vHt2(i: Nat, j: Nat, k: Nat, l: Nat) -> Real:
    return real(0) if 1==1 and 0==4 and i<j else I1(0,2,1,0,i,k,1,4,j,l)
def vHg2(i: Nat, j: Nat, k: Nat, l: Nat) -> Real:
    return vHt2(j,i,l,k) if 1==1 and 0==4 and i<j else vHt2(i,j,k,l)
def vHv(g: Nat, a: Nat, b: Nat) -> Real:
    x = px(1,0,g,a)
    y = px(1,1,g,a)
    z = px(1,2,g,a)
    X = px(1,0,g,b)
    Y = px(1,1,g,b)
    Z = px(1,2,g,b)
    return sum((vHg0(x,X,k,l)*vHg1(y,Y,k,l)*vHg2(z,Z,k,l)) for k in range(ok(0)) for l in range(ok(4)))
@table(4,nb(1),nb(1))
def vHp(g: Nat, a: Nat, b: Nat) -> Real:
    return (real(0) if 1==1 and 0==4 and a<b else vHv(g,a,b)) if a<bn(1,g) and b<bn(1,g) else real(0)
def vHq(g: Nat, a: Nat, b: Nat) -> Real:
    return vHp(g,b,a) if 1==1 and 0==4 and a<b else vHp(g,a,b)
@table(no(1),nb(1))
def vHh(r: Nat, a: Nat) -> Real:
    return sum((vHq(og(1,r),a,b)*CV(r,b)) for b in range(ol(1,r)))
@table(no(1),no(1))
def vH(p: Nat, r: Nat) -> Real:
    return sum((CV(p,a)*vHh(r,a)) for a in range(ol(1,p))) if og(1,p)==og(1,r) else real(0)
qA = sum((kw(3,k)*exp(-kt(3,k)*2.25)*(1+kt(3,k)*2.25)) for k in range(kn(3)+1))
qB = sum((kw(3,k)*exp(-kt(3,k)*2.25)*kt(3,k)) for k in range(kn(3)+1))
def me(u: Nat, d: Nat) -> Nat:
    return 1 if u==d+1 else 2 if u==d+4 else 0
@table(2,3,3,NU)
def M1(s: Nat, e: Nat, d: Nat, x: Nat) -> Real:
    a = pa(1,d,x)+0
    b = pb(1,d,x)+0
    u = b/(2*a)
    v = 1/(2*a)
    z0 = g0(s,a,u)
    z1 = gE(s,a,1.1-u)
    z2 = gE(s,a,-1.1-u)
    @table(pn(1,d,x)+3-1)
    def mm(n: Nat) -> Real:
        return mo(n,0,u,v,0,z0,z1,z2)
    return gz(a,b,pk(1,d,x)+0)*sum((pc(1,d,x,m)*sum((dl(e,n)*mm(m+n)) for n in range(3))) for m in range(pn(1,d,x)))
def M2(s: Nat, u: Nat, g: Nat, a: Nat, h: Nat, b: Nat) -> Real:
    return M1(s,me(u,0),0,tx(px(1,0,g,a),px(1,0,h,b)))*M1(0,me(u,1),1,tx(px(1,1,g,a),px(1,1,h,b)))*M1(0,me(u,2),2,tx(px(1,2,g,a),px(1,2,h,b)))
@table(2,7,4,nb(1),MU)
def M3(s: Nat, u: Nat, g: Nat, a: Nat, q: Nat) -> Real:
    return sum((M2(s,u,g,a,og(1,q),b)*CV(q,b)) for b in range(ol(1,q)))
@table(2,7,MU,MU)
def MO(s: Nat, u: Nat, p: Nat, q: Nat) -> Real:
    return sum((CV(p,a)*M3(s,u,og(1,p),a,q)) for a in range(ol(1,p)))
@table(2,7,MU,MU)
def ML(s: Nat, u: Nat, p: Nat, q: Nat) -> Real:
    return qA*MO(s,0,p,q)-qB*(MO(s,4,p,q)+MO(s,5,p,q)+MO(s,6,p,q)) if u==0 else 2*qB*MO(s,u,p,q) if u<4 else -qB*MO(s,0,p,q)
def QQ(z: Nat, p: Nat, q: Nat, r: Nat, s: Nat) -> Real:
    return sum((MO(z,u,p,q)*ML(z,u,r,s)) for u in range(7))
def Uen(e: Nat) -> Nat: ...
def Uea(e: Nat, x: Nat) -> Nat: ...
def Ueb(e: Nat, x: Nat) -> Nat: ...
def Uei(e: Nat, a: Nat, b: Nat) -> Nat: ...
def Ust(m: Nat, x: Nat) -> Nat: ...
def Uln(m: Nat, x: Nat) -> Nat: ...
def Uvc(d: Nat, u: Nat, k: Nat, m: Nat) -> Real:
    return vc(1,d,u,kt(1+2,k),m) if m<pn(1,d,u) else real(0)
def Uj(d: Nat, x: Nat, y: Nat, k: Nat) -> Real:
    t = kt(1+2,k)/(pa(1,d,y)+kt(1+2,k))
    a = pa(1,d,x)+pa(1,d,y)*t
    b = pb(1,d,x)+pb(1,d,y)*t
    u = b/(2*a)
    v = 1/(2*a)
    z0 = g0(0,a,u)
    z1 = gE(0,a,1.1-u)
    z2 = gE(0,a,-1.1-u)
    @table(pn(1,d,x)+pn(1,d,y)-1)
    def mm(n: Nat) -> Real:
        return mo(n,0,u,v,0,z0,z1,z2)
    return gz(a,b,pk(1,d,x)+0)*sum((pc(1,d,x,m)*sum((Uvc(d,y,k,n)*mm(m+n)) for n in range(pn(1,d,y)))) for m in range(pn(1,d,x)))
def Ujz(d: Nat, x: Nat, y: Nat, k: Nat) -> Real:
    return real(0) if d<2 and (trow(x)+tcol(x)+trow(y)+tcol(y))%2==1 else Uj(d,x,y,k)
def Uj0(y: Nat, k: Nat) -> Real:
    return (kw(1+2,k) if 0==0 else real(1))*Ujz(0,trow(y),tcol(y),k)
def Uj1(y: Nat, k: Nat) -> Real:
    return (kw(1+2,k) if 1==0 else real(1))*Ujz(1,trow(y),tcol(y),k)
def Uj2(y: Nat, k: Nat) -> Real:
    return (kw(1+2,k) if 2==0 else real(1))*Ujz(2,trow(y),tcol(y),k)
def Uf0(a: Nat, b: Nat, c: Nat, d: Nat) -> Real:
    x = tx(pu(1,0,a,b),pu(1,0,c,d))
    y = tx(pu(1,1,a,b),pu(1,1,c,d))
    z = tx(pu(1,2,a,b),pu(1,2,c,d))
    return th(kk(a,b),kk(c,d))*sum((Uj0(x,k)*Uj1(y,k)*Uj2(z,k)) for k in range(kn(1+2)+1))
@table(Uen(0)+1)
def Uo0(x: Nat) -> Nat:
    return 0 if x==0 else Uo0(x-1)+Uln(0,x-1)//32+1
@table(Uo0(Uen(0)))
def Ur0(i: Nat) -> Nat:
    return 0 if i==0 else (Ur0(i-1)+1 if Uo0(Ur0(i-1)+1)<=i else Ur0(i-1))
def Ut0(i: Nat) -> Real:
    x = Ur0(i//32)
    y = i-32*Uo0(x)
    return Uf0(Uea(0,x),Ueb(0,x),Uea(0,Ust(0,x)+y),Ueb(0,Ust(0,x)+y)) if y<Uln(0,x) else real(0)
def Ug0(a: Nat, b: Nat, c: Nat, d: Nat) -> Real:
    x = Uei(0,a,b)
    y = Uei(0,c,d)-Ust(0,x)
    i = 32*Uo0(x)+y
    return Ut0(i) if y<Uln(0,x) and Ur0(i//32)==x and Uea(0,x)==a and Ueb(0,x)==b and Uea(0,Ust(0,x)+y)==c and Ueb(0,Ust(0,x)+y)==d else Uf0(a,b,c,d)
def Uf1(a: Nat, b: Nat, c: Nat, s: Nat) -> Real:
    return sum((real(0) if kk(a,b)<kk(c,4*d+og(1,s)) else CV(s,d)*Ug0(a,b,max(c,4*d+og(1,s)),min(c,4*d+og(1,s)))) for d in range(ol(1,s)))
@table(Uen(0)+1)
def Uo1(x: Nat) -> Nat:
    return 0 if x==0 else Uo1(x-1)+Uln(1,x-1)//32+1
@table(Uo1(Uen(0)))
def Ur1(i: Nat) -> Nat:
    return 0 if i==0 else (Ur1(i-1)+1 if Uo1(Ur1(i-1)+1)<=i else Ur1(i-1))
def Ut1(i: Nat) -> Real:
    x = Ur1(i//32)
    y = i-32*Uo1(x)
    return Uf1(Uea(0,x),Ueb(0,x),Uea(1,Ust(1,x)+y),Ueb(1,Ust(1,x)+y)) if y<Uln(1,x) else real(0)
def Ug1(a: Nat, b: Nat, c: Nat, d: Nat) -> Real:
    x = Uei(0,a,b)
    y = Uei(1,c,d)-Ust(1,x)
    i = 32*Uo1(x)+y
    return Ut1(i) if y<Uln(1,x) and Ur1(i//32)==x and Uea(0,x)==a and Ueb(0,x)==b and Uea(1,Ust(1,x)+y)==c and Ueb(1,Ust(1,x)+y)==d else Uf1(a,b,c,d)
def Uf2(a: Nat, b: Nat, r: Nat, s: Nat) -> Real:
    return sum((real(0) if kk(a,b)<ky(4*c+og(1,r)) else CV(r,c)*Ug1(a,b,4*c+og(1,r),s)) for c in range(ol(1,r)))
@table(Uen(0)+1)
def Uo2(x: Nat) -> Nat:
    return 0 if x==0 else Uo2(x-1)+Uln(2,x-1)//32+1
@table(Uo2(Uen(0)))
def Ur2(i: Nat) -> Nat:
    return 0 if i==0 else (Ur2(i-1)+1 if Uo2(Ur2(i-1)+1)<=i else Ur2(i-1))
def Ut2(i: Nat) -> Real:
    x = Ur2(i//32)
    y = i-32*Uo2(x)
    return Uf2(Uea(0,x),Ueb(0,x),Uea(2,Ust(2,x)+y),Ueb(2,Ust(2,x)+y)) if y<Uln(2,x) else real(0)
def Ug2(a: Nat, b: Nat, c: Nat, d: Nat) -> Real:
    x = Uei(0,a,b)
    y = Uei(2,c,d)-Ust(2,x)
    i = 32*Uo2(x)+y
    return Ut2(i) if y<Uln(2,x) and Ur2(i//32)==x and Uea(0,x)==a and Ueb(0,x)==b and Uea(2,Ust(2,x)+y)==c and Ueb(2,Ust(2,x)+y)==d else Uf2(a,b,c,d)
def Uf3(r: Nat, s: Nat, a: Nat, q: Nat) -> Real:
    return sum((CV(q,b)*Ug2(max(a,4*b+og(1,q)),min(a,4*b+og(1,q)),r,s)) for b in range(ol(1,q)))
@table(Uen(2)+1)
def Uo3(x: Nat) -> Nat:
    return 0 if x==0 else Uo3(x-1)+Uln(3,x-1)//32+1
@table(Uo3(Uen(2)))
def Ur3(i: Nat) -> Nat:
    return 0 if i==0 else (Ur3(i-1)+1 if Uo3(Ur3(i-1)+1)<=i else Ur3(i-1))
def Ut3(i: Nat) -> Real:
    x = Ur3(i//32)
    y = i-32*Uo3(x)
    return Uf3(Uea(2,x),Ueb(2,x),Uea(1,Ust(3,x)+y),Ueb(1,Ust(3,x)+y)) if y<Uln(3,x) else real(0)
def Ug3(a: Nat, b: Nat, c: Nat, d: Nat) -> Real:
    x = Uei(2,a,b)
    y = Uei(1,c,d)-Ust(3,x)
    i = 32*Uo3(x)+y
    return Ut3(i) if y<Uln(3,x) and Ur3(i//32)==x and Uea(2,x)==a and Ueb(2,x)==b and Uea(1,Ust(3,x)+y)==c and Ueb(1,Ust(3,x)+y)==d else Uf3(a,b,c,d)
def Uf4(r: Nat, s: Nat, p: Nat, q: Nat) -> Real:
    return sum((CV(p,a)*Ug3(r,s,4*a+og(1,p),q)) for a in range(ol(1,p)))
@table(Uen(2)+1)
def Uo4(x: Nat) -> Nat:
    return 0 if x==0 else Uo4(x-1)+Uln(4,x-1)//32+1
@table(Uo4(Uen(2)))
def Ur4(i: Nat) -> Nat:
    return 0 if i==0 else (Ur4(i-1)+1 if Uo4(Ur4(i-1)+1)<=i else Ur4(i-1))
def Ut4(i: Nat) -> Real:
    x = Ur4(i//32)
    y = i-32*Uo4(x)
    return Uf4(Uea(2,x),Ueb(2,x),Uea(2,Ust(4,x)+y),Ueb(2,Ust(4,x)+y)) if y<Uln(4,x) else real(0)
def Ug4(a: Nat, b: Nat, c: Nat, d: Nat) -> Real:
    x = Uei(2,a,b)
    y = Uei(2,c,d)-Ust(4,x)
    i = 32*Uo4(x)+y
    return Ut4(i) if y<Uln(4,x) and Ur4(i//32)==x and Uea(2,x)==a and Ueb(2,x)==b and Uea(2,Ust(4,x)+y)==c and Ueb(2,Ust(4,x)+y)==d else Uf4(a,b,c,d)
def Ue0(p: Nat, q: Nat, r: Nat, s: Nat) -> Real:
    return Ug4(r,s,p,q)+Ug4(p,q,r,s)
def Ue1(p: Nat, q: Nat, r: Nat, s: Nat) -> Real:
    return Ue0(q,p,r,s) if ky(4*p+og(1,p))<ky(4*q+og(1,q)) else Ue0(p,q,r,s)
def Uer(p: Nat, q: Nat, r: Nat, s: Nat) -> Real:
    return (Ue1(p,q,s,r) if ky(4*r+og(1,r))<ky(4*s+og(1,s)) else Ue1(p,q,r,s)) if gx(og(1,p),og(1,q))==gx(og(1,r),og(1,s)) else real(0)
def Ugf(p: Nat, q: Nat, r: Nat, s: Nat) -> Real:
    return (Uer(p,q,r,s)-QQ(0,p,q,r,s)+QQ(1,p,q,r,s))/2+(vH(q,p)/7+dl(p,q)*((42/1.1/1.00001-UB()/1.00001)/56) if r==s else real(0))
def Ugt(p: Nat, q: Nat, r: Nat, s: Nat) -> Real:
    return Ugf(p,q,r,s) if gx(og(1,p),og(1,q))==gx(og(1,r),og(1,s)) else real(0)
def Ugg(p: Nat, q: Nat, r: Nat, s: Nat) -> Real:
    return Ugt(p,q,r,s) if gx(og(1,p),og(1,q))==gx(og(1,r),og(1,s)) else Ugf(p,q,r,s)
def Usp(p: Nat, q: Nat, r: Nat, s: Nat) -> Real:
    return Ugg(p//2,q//2,r//2,s//2) if p%2==q%2 and r%2==s%2 else real(0)
def Uga(e: Nat, f: Nat) -> Real:
    return Usp(eP(e),eP(f),eQ(e),eQ(f))-Usp(eQ(e),eP(f),eP(e),eQ(f))-Usp(eP(e),eQ(f),eQ(e),eP(f))+Usp(eQ(e),eQ(f),eP(e),eP(f))
def Urow(j: Nat) -> Real:
    return eC(se(j))*sum((eC(se(wl(j)+m))*Uga(se(j),se(wl(j)+m)) if key(se(j))==key(se(wl(j)+m)) else real(0)) for m in range(wh(j)-wl(j)))
def Utot(zz: Nat) -> Real:
    @table(3,NU,kn(1+2)+1,36)
    def Uvc_(d: Nat, u: Nat, k: Nat, m: Nat) -> Real:
        return vc(1,d,u,kt(1+2,k),m) if m<pn(1,d,u) else real(0)
    def Uj_(d: Nat, x: Nat, y: Nat, k: Nat) -> Real:
        t = kt(1+2,k)/(pa(1,d,y)+kt(1+2,k))
        a = pa(1,d,x)+pa(1,d,y)*t
        b = pb(1,d,x)+pb(1,d,y)*t
        u = b/(2*a)
        v = 1/(2*a)
        z0 = g0(0,a,u)
        z1 = gE(0,a,1.1-u)
        z2 = gE(0,a,-1.1-u)
        @table(pn(1,d,x)+pn(1,d,y)-1)
        def mm(n: Nat) -> Real:
            return mo(n,0,u,v,0,z0,z1,z2)
        return gz(a,b,pk(1,d,x)+0)*sum((pc(1,d,x,m)*sum((Uvc_(d,y,k,n)*mm(m+n)) for n in range(pn(1,d,y)))) for m in range(pn(1,d,x)))
    def Ujz_(d: Nat, x: Nat, y: Nat, k: Nat) -> Real:
        return real(0) if d<2 and (trow(x)+tcol(x)+trow(y)+tcol(y))%2==1 else Uj_(d,x,y,k)
    @table(tri(tri(sz(3*1+0))),kn(1+2)+1)
    def Uj0_(y: Nat, k: Nat) -> Real:
        return (kw(1+2,k) if 0==0 else real(1))*Ujz_(0,trow(y),tcol(y),k)
    @table(tri(tri(sz(3*1+1))),kn(1+2)+1)
    def Uj1_(y: Nat, k: Nat) -> Real:
        return (kw(1+2,k) if 1==0 else real(1))*Ujz_(1,trow(y),tcol(y),k)
    @table(tri(tri(sz(3*1+2))),kn(1+2)+1)
    def Uj2_(y: Nat, k: Nat) -> Real:
        return (kw(1+2,k) if 2==0 else real(1))*Ujz_(2,trow(y),tcol(y),k)
    def Uf0_(a: Nat, b: Nat, c: Nat, d: Nat) -> Real:
        x = tx(pu(1,0,a,b),pu(1,0,c,d))
        y = tx(pu(1,1,a,b),pu(1,1,c,d))
        z = tx(pu(1,2,a,b),pu(1,2,c,d))
        return th(kk(a,b),kk(c,d))*sum((Uj0_(x,k)*Uj1_(y,k)*Uj2_(z,k)) for k in range(kn(1+2)+1))
    @table(32*Uo0(Uen(0)))
    def Ut0_(i: Nat) -> Real:
        x = Ur0(i//32)
        y = i-32*Uo0(x)
        return Uf0_(Uea(0,x),Ueb(0,x),Uea(0,Ust(0,x)+y),Ueb(0,Ust(0,x)+y)) if y<Uln(0,x) else real(0)
    def Ug0_(a: Nat, b: Nat, c: Nat, d: Nat) -> Real:
        x = Uei(0,a,b)
        y = Uei(0,c,d)-Ust(0,x)
        i = 32*Uo0(x)+y
        return Ut0_(i) if y<Uln(0,x) and Ur0(i//32)==x and Uea(0,x)==a and Ueb(0,x)==b and Uea(0,Ust(0,x)+y)==c and Ueb(0,Ust(0,x)+y)==d else Uf0_(a,b,c,d)
    def Uf1_(a: Nat, b: Nat, c: Nat, s: Nat) -> Real:
        return sum((real(0) if kk(a,b)<kk(c,4*d+og(1,s)) else CV(s,d)*Ug0_(a,b,max(c,4*d+og(1,s)),min(c,4*d+og(1,s)))) for d in range(ol(1,s)))
    @table(32*Uo1(Uen(0)))
    def Ut1_(i: Nat) -> Real:
        x = Ur1(i//32)
        y = i-32*Uo1(x)
        return Uf1_(Uea(0,x),Ueb(0,x),Uea(1,Ust(1,x)+y),Ueb(1,Ust(1,x)+y)) if y<Uln(1,x) else real(0)
    def Ug1_(a: Nat, b: Nat, c: Nat, d: Nat) -> Real:
        x = Uei(0,a,b)
        y = Uei(1,c,d)-Ust(1,x)
        i = 32*Uo1(x)+y
        return Ut1_(i) if y<Uln(1,x) and Ur1(i//32)==x and Uea(0,x)==a and Ueb(0,x)==b and Uea(1,Ust(1,x)+y)==c and Ueb(1,Ust(1,x)+y)==d else Uf1_(a,b,c,d)
    def Uf2_(a: Nat, b: Nat, r: Nat, s: Nat) -> Real:
        return sum((real(0) if kk(a,b)<ky(4*c+og(1,r)) else CV(r,c)*Ug1_(a,b,4*c+og(1,r),s)) for c in range(ol(1,r)))
    @table(32*Uo2(Uen(0)))
    def Ut2_(i: Nat) -> Real:
        x = Ur2(i//32)
        y = i-32*Uo2(x)
        return Uf2_(Uea(0,x),Ueb(0,x),Uea(2,Ust(2,x)+y),Ueb(2,Ust(2,x)+y)) if y<Uln(2,x) else real(0)
    def Ug2_(a: Nat, b: Nat, c: Nat, d: Nat) -> Real:
        x = Uei(0,a,b)
        y = Uei(2,c,d)-Ust(2,x)
        i = 32*Uo2(x)+y
        return Ut2_(i) if y<Uln(2,x) and Ur2(i//32)==x and Uea(0,x)==a and Ueb(0,x)==b and Uea(2,Ust(2,x)+y)==c and Ueb(2,Ust(2,x)+y)==d else Uf2_(a,b,c,d)
    def Uf3_(r: Nat, s: Nat, a: Nat, q: Nat) -> Real:
        return sum((CV(q,b)*Ug2_(max(a,4*b+og(1,q)),min(a,4*b+og(1,q)),r,s)) for b in range(ol(1,q)))
    @table(32*Uo3(Uen(2)))
    def Ut3_(i: Nat) -> Real:
        x = Ur3(i//32)
        y = i-32*Uo3(x)
        return Uf3_(Uea(2,x),Ueb(2,x),Uea(1,Ust(3,x)+y),Ueb(1,Ust(3,x)+y)) if y<Uln(3,x) else real(0)
    def Ug3_(a: Nat, b: Nat, c: Nat, d: Nat) -> Real:
        x = Uei(2,a,b)
        y = Uei(1,c,d)-Ust(3,x)
        i = 32*Uo3(x)+y
        return Ut3_(i) if y<Uln(3,x) and Ur3(i//32)==x and Uea(2,x)==a and Ueb(2,x)==b and Uea(1,Ust(3,x)+y)==c and Ueb(1,Ust(3,x)+y)==d else Uf3_(a,b,c,d)
    def Uf4_(r: Nat, s: Nat, p: Nat, q: Nat) -> Real:
        return sum((CV(p,a)*Ug3_(r,s,4*a+og(1,p),q)) for a in range(ol(1,p)))
    @table(32*Uo4(Uen(2)))
    def Ut4_(i: Nat) -> Real:
        x = Ur4(i//32)
        y = i-32*Uo4(x)
        return Uf4_(Uea(2,x),Ueb(2,x),Uea(2,Ust(4,x)+y),Ueb(2,Ust(4,x)+y)) if y<Uln(4,x) else real(0)
    def Ug4_(a: Nat, b: Nat, c: Nat, d: Nat) -> Real:
        x = Uei(2,a,b)
        y = Uei(2,c,d)-Ust(4,x)
        i = 32*Uo4(x)+y
        return Ut4_(i) if y<Uln(4,x) and Ur4(i//32)==x and Uea(2,x)==a and Ueb(2,x)==b and Uea(2,Ust(4,x)+y)==c and Ueb(2,Ust(4,x)+y)==d else Uf4_(a,b,c,d)
    def Ue0_(p: Nat, q: Nat, r: Nat, s: Nat) -> Real:
        return Ug4_(r,s,p,q)+Ug4_(p,q,r,s)
    def Ue1_(p: Nat, q: Nat, r: Nat, s: Nat) -> Real:
        return Ue0_(q,p,r,s) if ky(4*p+og(1,p))<ky(4*q+og(1,q)) else Ue0_(p,q,r,s)
    def Uer_(p: Nat, q: Nat, r: Nat, s: Nat) -> Real:
        return (Ue1_(p,q,s,r) if ky(4*r+og(1,r))<ky(4*s+og(1,s)) else Ue1_(p,q,r,s)) if gx(og(1,p),og(1,q))==gx(og(1,r),og(1,s)) else real(0)
    def Ugf_(p: Nat, q: Nat, r: Nat, s: Nat) -> Real:
        return (Uer_(p,q,r,s)-QQ(0,p,q,r,s)+QQ(1,p,q,r,s))/2+(vH(q,p)/7+dl(p,q)*((42/1.1/1.00001-UB()/1.00001)/56) if r==s else real(0))
    @table(MU,MU,MU,MU)
    def Ugt_(p: Nat, q: Nat, r: Nat, s: Nat) -> Real:
        return Ugf_(p,q,r,s) if gx(og(1,p),og(1,q))==gx(og(1,r),og(1,s)) else real(0)
    def Ugg_(p: Nat, q: Nat, r: Nat, s: Nat) -> Real:
        return Ugt_(p,q,r,s) if gx(og(1,p),og(1,q))==gx(og(1,r),og(1,s)) else Ugf_(p,q,r,s)
    def Usp_(p: Nat, q: Nat, r: Nat, s: Nat) -> Real:
        return Ugg_(p//2,q//2,r//2,s//2) if p%2==q%2 and r%2==s%2 else real(0)
    def Uga_(e: Nat, f: Nat) -> Real:
        return Usp_(eP(e),eP(f),eQ(e),eQ(f))-Usp_(eQ(e),eP(f),eP(e),eQ(f))-Usp_(eP(e),eQ(f),eQ(e),eP(f))+Usp_(eQ(e),eQ(f),eP(e),eP(f))
    @table(NE)
    def Urow_(j: Nat) -> Real:
        return eC(se(j))*sum((eC(se(wl(j)+m))*Uga_(se(j),se(wl(j)+m)) if key(se(j))==key(se(wl(j)+m)) else real(0)) for m in range(wh(j)-wl(j)))
    return sum((Urow_(j)) for j in range(NE))
assert show(Utot(0))<0
assert all((0<=kw(3,k)) for k in range(kn(3)+1))

def xi(t: Nat, p: Nat, q: Nat) -> Nat: ...
def xn(t: Nat, g: Nat) -> Nat: ...
def xo(t: Nat, g: Nat) -> Nat: ...
def xd(i: Nat) -> Real: ...
def kap(p: Nat, q: Nat) -> Real: ...
def xAd(p: Nat, q: Nat) -> Real: ...
def xBd(p: Nat, q: Nat) -> Real: ...
def xN() -> Real: ...
MM = sz(6)
@table(MM,MM)
def gp(p: Nat, q: Nat) -> Nat:
    return gx(og(0,p),og(0,q))
def XD(t: Nat, g: Nat, i: Nat, j: Nat) -> Real:
    return xd(xo(t,g)+tx(i,j))
def XX(t: Nat, p: Nat, q: Nat, r: Nat, s: Nat) -> Real:
    return XD(t,gp(p,q),xi(t,p,q),xi(t,r,s)) if gp(p,q)==gp(r,s) and xi(t,p,q)<xn(t,gp(p,q)) and xi(t,r,s)<xn(t,gp(p,q)) else real(0)
def XA(p: Nat, q: Nat) -> Real:
    return xAd(p,q) if og(0,p)==og(0,q) else real(0)
def XB(p: Nat, q: Nat) -> Real:
    return xBd(p,q) if og(0,p)==og(0,q) else real(0)
assert all((psd(xn(t,g),lambda i,j:XD(t,g,i,j))) for t in range(3) for g in range(4))
assert psd(MM,lambda p,q:XA(p,q)) and psd(MM,lambda p,q:XB(p,q)) and 0<=xN()
@table(MM,MM)
def La(p: Nat, q: Nat) -> Real:
    return XB(p,q)-XA(p,q)+dl(p,q)*xN()
def Zf(a: Nat, b: Nat, c: Nat, d: Nat) -> Real:
    return XX(0,a,c,d,b)-2*XX(1,a,d,c,b)-XX(1,a,c,d,b)+XX(2,c,d,a,b)+dl(b,d)*La(a,c)
tB = sum((XB(p,p)) for p in range(MM))
def Yc(a: Nat, b: Nat) -> Real:
    return sum(((XX(0,a,p,b,q)+3*XX(1,a,p,b,q)-2*XX(2,p,b,q,a)-2*XX(2,b,p,a,q)+XX(2,p,b,a,q)+XX(2,b,p,q,a) if p==q else real(0))-kap(p,q)*(XX(0,p,q,a,b)+XX(0,a,b,p,q))) for p in range(MM) for q in range(MM))
@table(MM,MM)
def Yf(a: Nat, b: Nat) -> Real:
    return Yc(a,b)+7*XA(a,b)-7*XB(a,b)-dl(a,b)*(2*tB+14*xN())
Cc = sum((XX(0,p,q,r,s)*(kap(p,q)*kap(r,s))+(XX(2,p,q,r,s)*(4*dl(p,r)*dl(q,s)-2*dl(p,s)*dl(q,r)) if p==r or p==s else real(0))) for p in range(MM) for q in range(MM) for r in range(MM) for s in range(MM))
Cf = Cc+16*tB+56*xN()

@table(nf(0,0),nf(0,0),ok(0),ok(0))
def aSt0(i: Nat, j: Nat, k: Nat, l: Nat) -> Real:
    return real(0) if 0==0 and 0==0 and i<j else I1(0,0,0,0,i,k,0,0,j,l)
def aSg0(i: Nat, j: Nat, k: Nat, l: Nat) -> Real:
    return aSt0(j,i,l,k) if 0==0 and 0==0 and i<j else aSt0(i,j,k,l)
@table(nf(0,1),nf(0,1),ok(0),ok(0))
def aSt1(i: Nat, j: Nat, k: Nat, l: Nat) -> Real:
    return real(0) if 0==0 and 0==0 and i<j else I1(0,1,0,0,i,k,0,0,j,l)
def aSg1(i: Nat, j: Nat, k: Nat, l: Nat) -> Real:
    return aSt1(j,i,l,k) if 0==0 and 0==0 and i<j else aSt1(i,j,k,l)
@table(nf(0,2),nf(0,2),ok(0),ok(0))
def aSt2(i: Nat, j: Nat, k: Nat, l: Nat) -> Real:
    return real(0) if 0==0 and 0==0 and i<j else I1(0,2,0,0,i,k,0,0,j,l)
def aSg2(i: Nat, j: Nat, k: Nat, l: Nat) -> Real:
    return aSt2(j,i,l,k) if 0==0 and 0==0 and i<j else aSt2(i,j,k,l)
def aSv(g: Nat, a: Nat, b: Nat) -> Real:
    x = px(0,0,g,a)
    y = px(0,1,g,a)
    z = px(0,2,g,a)
    X = px(0,0,g,b)
    Y = px(0,1,g,b)
    Z = px(0,2,g,b)
    return sum((aSg0(x,X,k,l)*aSg1(y,Y,k,l)*aSg2(z,Z,k,l)) for k in range(ok(0)) for l in range(ok(0)))
@table(4,nb(0),nb(0))
def aSp(g: Nat, a: Nat, b: Nat) -> Real:
    return (real(0) if 0==0 and 0==0 and a<b else aSv(g,a,b)) if a<bn(0,g) and b<bn(0,g) else real(0)
def aSq(g: Nat, a: Nat, b: Nat) -> Real:
    return aSp(g,b,a) if 0==0 and 0==0 and a<b else aSp(g,a,b)
@table(no(0),nb(0))
def aSh(r: Nat, a: Nat) -> Real:
    return sum((aSq(og(0,r),a,b)*CA(r,b)) for b in range(ol(0,r)))
@table(no(0),no(0))
def aS(p: Nat, r: Nat) -> Real:
    return sum((CA(p,a)*aSh(r,a)) for a in range(ol(0,p))) if og(0,p)==og(0,r) else real(0)
@table(nf(0,0),nf(0,0),ok(0),ok(2))
def aAt0(i: Nat, j: Nat, k: Nat, l: Nat) -> Real:
    return real(0) if 0==0 and 0==2 and i<j else I1(0,0,0,0,i,k,0,2,j,l)
def aAg0(i: Nat, j: Nat, k: Nat, l: Nat) -> Real:
    return aAt0(j,i,l,k) if 0==0 and 0==2 and i<j else aAt0(i,j,k,l)
@table(nf(0,1),nf(0,1),ok(0),ok(2))
def aAt1(i: Nat, j: Nat, k: Nat, l: Nat) -> Real:
    return real(0) if 0==0 and 0==2 and i<j else I1(0,1,0,0,i,k,0,2,j,l)
def aAg1(i: Nat, j: Nat, k: Nat, l: Nat) -> Real:
    return aAt1(j,i,l,k) if 0==0 and 0==2 and i<j else aAt1(i,j,k,l)
@table(nf(0,2),nf(0,2),ok(0),ok(2))
def aAt2(i: Nat, j: Nat, k: Nat, l: Nat) -> Real:
    return real(0) if 0==0 and 0==2 and i<j else I1(0,2,0,0,i,k,0,2,j,l)
def aAg2(i: Nat, j: Nat, k: Nat, l: Nat) -> Real:
    return aAt2(j,i,l,k) if 0==0 and 0==2 and i<j else aAt2(i,j,k,l)
def aAv(g: Nat, a: Nat, b: Nat) -> Real:
    x = px(0,0,g,a)
    y = px(0,1,g,a)
    z = px(0,2,g,a)
    X = px(0,0,g,b)
    Y = px(0,1,g,b)
    Z = px(0,2,g,b)
    return sum((aAg0(x,X,k,l)*aAg1(y,Y,k,l)*aAg2(z,Z,k,l)) for k in range(ok(0)) for l in range(ok(2)))
@table(4,nb(0),nb(0))
def aAp(g: Nat, a: Nat, b: Nat) -> Real:
    return (real(0) if 0==0 and 0==2 and a<b else aAv(g,a,b)) if a<bn(0,g) and b<bn(0,g) else real(0)
def aAq(g: Nat, a: Nat, b: Nat) -> Real:
    return aAp(g,b,a) if 0==0 and 0==2 and a<b else aAp(g,a,b)
@table(no(0),nb(0))
def aAh(r: Nat, a: Nat) -> Real:
    return sum((aAq(og(0,r),a,b)*CA(r,b)) for b in range(ol(0,r)))
@table(no(0),no(0))
def aA(p: Nat, r: Nat) -> Real:
    return sum((CA(p,a)*aAh(r,a)) for a in range(ol(0,p))) if og(0,p)==og(0,r) else real(0)
@table(nf(0,0),nf(0,0),ok(0),ok(3))
def aBt0(i: Nat, j: Nat, k: Nat, l: Nat) -> Real:
    return real(0) if 0==0 and 0==3 and i<j else I1(0,0,0,0,i,k,0,3,j,l)
def aBg0(i: Nat, j: Nat, k: Nat, l: Nat) -> Real:
    return aBt0(j,i,l,k) if 0==0 and 0==3 and i<j else aBt0(i,j,k,l)
@table(nf(0,1),nf(0,1),ok(0),ok(3))
def aBt1(i: Nat, j: Nat, k: Nat, l: Nat) -> Real:
    return real(0) if 0==0 and 0==3 and i<j else I1(0,1,0,0,i,k,0,3,j,l)
def aBg1(i: Nat, j: Nat, k: Nat, l: Nat) -> Real:
    return aBt1(j,i,l,k) if 0==0 and 0==3 and i<j else aBt1(i,j,k,l)
@table(nf(0,2),nf(0,2),ok(0),ok(3))
def aBt2(i: Nat, j: Nat, k: Nat, l: Nat) -> Real:
    return real(0) if 0==0 and 0==3 and i<j else I1(0,2,0,0,i,k,0,3,j,l)
def aBg2(i: Nat, j: Nat, k: Nat, l: Nat) -> Real:
    return aBt2(j,i,l,k) if 0==0 and 0==3 and i<j else aBt2(i,j,k,l)
def aBv(g: Nat, a: Nat, b: Nat) -> Real:
    x = px(0,0,g,a)
    y = px(0,1,g,a)
    z = px(0,2,g,a)
    X = px(0,0,g,b)
    Y = px(0,1,g,b)
    Z = px(0,2,g,b)
    return sum((aBg0(x,X,k,l)*aBg1(y,Y,k,l)*aBg2(z,Z,k,l)) for k in range(ok(0)) for l in range(ok(3)))
@table(4,nb(0),nb(0))
def aBp(g: Nat, a: Nat, b: Nat) -> Real:
    return (real(0) if 0==0 and 0==3 and a<b else aBv(g,a,b)) if a<bn(0,g) and b<bn(0,g) else real(0)
def aBq(g: Nat, a: Nat, b: Nat) -> Real:
    return aBp(g,b,a) if 0==0 and 0==3 and a<b else aBp(g,a,b)
@table(no(0),nb(0))
def aBh(r: Nat, a: Nat) -> Real:
    return sum((aBq(og(0,r),a,b)*CA(r,b)) for b in range(ol(0,r)))
@table(no(0),no(0))
def aB(p: Nat, r: Nat) -> Real:
    return sum((CA(p,a)*aBh(r,a)) for a in range(ol(0,p))) if og(0,p)==og(0,r) else real(0)
@table(nf(0,0),nf(0,0),ok(0),ok(0))
def sSt0(i: Nat, j: Nat, k: Nat, l: Nat) -> Real:
    return real(0) if 0==0 and 0==0 and i<j else I1(1,0,0,0,i,k,0,0,j,l)
def sSg0(i: Nat, j: Nat, k: Nat, l: Nat) -> Real:
    return sSt0(j,i,l,k) if 0==0 and 0==0 and i<j else sSt0(i,j,k,l)
@table(nf(0,1),nf(0,1),ok(0),ok(0))
def sSt1(i: Nat, j: Nat, k: Nat, l: Nat) -> Real:
    return real(0) if 0==0 and 0==0 and i<j else I1(0,1,0,0,i,k,0,0,j,l)
def sSg1(i: Nat, j: Nat, k: Nat, l: Nat) -> Real:
    return sSt1(j,i,l,k) if 0==0 and 0==0 and i<j else sSt1(i,j,k,l)
@table(nf(0,2),nf(0,2),ok(0),ok(0))
def sSt2(i: Nat, j: Nat, k: Nat, l: Nat) -> Real:
    return real(0) if 0==0 and 0==0 and i<j else I1(0,2,0,0,i,k,0,0,j,l)
def sSg2(i: Nat, j: Nat, k: Nat, l: Nat) -> Real:
    return sSt2(j,i,l,k) if 0==0 and 0==0 and i<j else sSt2(i,j,k,l)
def sSv(g: Nat, a: Nat, b: Nat) -> Real:
    x = px(0,0,g,a)
    y = px(0,1,g,a)
    z = px(0,2,g,a)
    X = px(0,0,g,b)
    Y = px(0,1,g,b)
    Z = px(0,2,g,b)
    return sum((sSg0(x,X,k,l)*sSg1(y,Y,k,l)*sSg2(z,Z,k,l)) for k in range(ok(0)) for l in range(ok(0)))
@table(4,nb(0),nb(0))
def sSp(g: Nat, a: Nat, b: Nat) -> Real:
    return (real(0) if 0==0 and 0==0 and a<b else sSv(g,a,b)) if a<bn(0,g) and b<bn(0,g) else real(0)
def sSq(g: Nat, a: Nat, b: Nat) -> Real:
    return sSp(g,b,a) if 0==0 and 0==0 and a<b else sSp(g,a,b)
@table(no(0),nb(0))
def sSh(r: Nat, a: Nat) -> Real:
    return sum((sSq(og(0,r),a,b)*CA(r,b)) for b in range(ol(0,r)))
@table(no(0),no(0))
def sS(p: Nat, r: Nat) -> Real:
    return sum((CA(p,a)*sSh(r,a)) for a in range(ol(0,p))) if og(0,p)==og(0,r) else real(0)
@table(nf(0,0),nf(2,0),ok(0),ok(0))
def sUt0(i: Nat, j: Nat, k: Nat, l: Nat) -> Real:
    return real(0) if 0==2 and 0==0 and i<j else I1(1,0,0,0,i,k,2,0,j,l)
def sUg0(i: Nat, j: Nat, k: Nat, l: Nat) -> Real:
    return sUt0(j,i,l,k) if 0==2 and 0==0 and i<j else sUt0(i,j,k,l)
@table(nf(0,1),nf(2,1),ok(0),ok(0))
def sUt1(i: Nat, j: Nat, k: Nat, l: Nat) -> Real:
    return real(0) if 0==2 and 0==0 and i<j else I1(0,1,0,0,i,k,2,0,j,l)
def sUg1(i: Nat, j: Nat, k: Nat, l: Nat) -> Real:
    return sUt1(j,i,l,k) if 0==2 and 0==0 and i<j else sUt1(i,j,k,l)
@table(nf(0,2),nf(2,2),ok(0),ok(0))
def sUt2(i: Nat, j: Nat, k: Nat, l: Nat) -> Real:
    return real(0) if 0==2 and 0==0 and i<j else I1(0,2,0,0,i,k,2,0,j,l)
def sUg2(i: Nat, j: Nat, k: Nat, l: Nat) -> Real:
    return sUt2(j,i,l,k) if 0==2 and 0==0 and i<j else sUt2(i,j,k,l)
def sUv(g: Nat, a: Nat, b: Nat) -> Real:
    x = px(0,0,g,a)
    y = px(0,1,g,a)
    z = px(0,2,g,a)
    X = px(2,0,g,b)
    Y = px(2,1,g,b)
    Z = px(2,2,g,b)
    return sum((sUg0(x,X,k,l)*sUg1(y,Y,k,l)*sUg2(z,Z,k,l)) for k in range(ok(0)) for l in range(ok(0)))
@table(4,nb(0),nb(2))
def sUp(g: Nat, a: Nat, b: Nat) -> Real:
    return (real(0) if 0==2 and 0==0 and a<b else sUv(g,a,b)) if a<bn(0,g) and b<bn(2,g) else real(0)
def sUq(g: Nat, a: Nat, b: Nat) -> Real:
    return sUp(g,b,a) if 0==2 and 0==0 and a<b else sUp(g,a,b)
@table(no(2),nb(0))
def sUh(r: Nat, a: Nat) -> Real:
    return sum((sUq(og(2,r),a,b)*CU(r,b)) for b in range(ol(2,r)))
@table(no(0),no(2))
def sU(p: Nat, r: Nat) -> Real:
    return sum((CA(p,a)*sUh(r,a)) for a in range(ol(0,p))) if og(0,p)==og(2,r) else real(0)
@table(nf(0,0),nf(2,0),ok(0),ok(1))
def sHt0(i: Nat, j: Nat, k: Nat, l: Nat) -> Real:
    return real(0) if 0==2 and 0==1 and i<j else I1(1,0,0,0,i,k,2,1,j,l)
def sHg0(i: Nat, j: Nat, k: Nat, l: Nat) -> Real:
    return sHt0(j,i,l,k) if 0==2 and 0==1 and i<j else sHt0(i,j,k,l)
@table(nf(0,1),nf(2,1),ok(0),ok(1))
def sHt1(i: Nat, j: Nat, k: Nat, l: Nat) -> Real:
    return real(0) if 0==2 and 0==1 and i<j else I1(0,1,0,0,i,k,2,1,j,l)
def sHg1(i: Nat, j: Nat, k: Nat, l: Nat) -> Real:
    return sHt1(j,i,l,k) if 0==2 and 0==1 and i<j else sHt1(i,j,k,l)
@table(nf(0,2),nf(2,2),ok(0),ok(1))
def sHt2(i: Nat, j: Nat, k: Nat, l: Nat) -> Real:
    return real(0) if 0==2 and 0==1 and i<j else I1(0,2,0,0,i,k,2,1,j,l)
def sHg2(i: Nat, j: Nat, k: Nat, l: Nat) -> Real:
    return sHt2(j,i,l,k) if 0==2 and 0==1 and i<j else sHt2(i,j,k,l)
def sHv(g: Nat, a: Nat, b: Nat) -> Real:
    x = px(0,0,g,a)
    y = px(0,1,g,a)
    z = px(0,2,g,a)
    X = px(2,0,g,b)
    Y = px(2,1,g,b)
    Z = px(2,2,g,b)
    return sum((sHg0(x,X,k,l)*sHg1(y,Y,k,l)*sHg2(z,Z,k,l)) for k in range(ok(0)) for l in range(ok(1)))
@table(4,nb(0),nb(2))
def sHp(g: Nat, a: Nat, b: Nat) -> Real:
    return (real(0) if 0==2 and 0==1 and a<b else sHv(g,a,b)) if a<bn(0,g) and b<bn(2,g) else real(0)
def sHq(g: Nat, a: Nat, b: Nat) -> Real:
    return sHp(g,b,a) if 0==2 and 0==1 and a<b else sHp(g,a,b)
@table(no(2),nb(0))
def sHh(r: Nat, a: Nat) -> Real:
    return sum((sHq(og(2,r),a,b)*CU(r,b)) for b in range(ol(2,r)))
@table(no(0),no(2))
def sH(p: Nat, r: Nat) -> Real:
    return sum((CA(p,a)*sHh(r,a)) for a in range(ol(0,p))) if og(0,p)==og(2,r) else real(0)
@table(nf(2,0),nf(2,0),ok(0),ok(1))
def uHt0(i: Nat, j: Nat, k: Nat, l: Nat) -> Real:
    return real(0) if 2==2 and 0==1 and i<j else I1(1,0,2,0,i,k,2,1,j,l)
def uHg0(i: Nat, j: Nat, k: Nat, l: Nat) -> Real:
    return uHt0(j,i,l,k) if 2==2 and 0==1 and i<j else uHt0(i,j,k,l)
@table(nf(2,1),nf(2,1),ok(0),ok(1))
def uHt1(i: Nat, j: Nat, k: Nat, l: Nat) -> Real:
    return real(0) if 2==2 and 0==1 and i<j else I1(0,1,2,0,i,k,2,1,j,l)
def uHg1(i: Nat, j: Nat, k: Nat, l: Nat) -> Real:
    return uHt1(j,i,l,k) if 2==2 and 0==1 and i<j else uHt1(i,j,k,l)
@table(nf(2,2),nf(2,2),ok(0),ok(1))
def uHt2(i: Nat, j: Nat, k: Nat, l: Nat) -> Real:
    return real(0) if 2==2 and 0==1 and i<j else I1(0,2,2,0,i,k,2,1,j,l)
def uHg2(i: Nat, j: Nat, k: Nat, l: Nat) -> Real:
    return uHt2(j,i,l,k) if 2==2 and 0==1 and i<j else uHt2(i,j,k,l)
def uHv(g: Nat, a: Nat, b: Nat) -> Real:
    x = px(2,0,g,a)
    y = px(2,1,g,a)
    z = px(2,2,g,a)
    X = px(2,0,g,b)
    Y = px(2,1,g,b)
    Z = px(2,2,g,b)
    return sum((uHg0(x,X,k,l)*uHg1(y,Y,k,l)*uHg2(z,Z,k,l)) for k in range(ok(0)) for l in range(ok(1)))
@table(4,nb(2),nb(2))
def uHp(g: Nat, a: Nat, b: Nat) -> Real:
    return (real(0) if 2==2 and 0==1 and a<b else uHv(g,a,b)) if a<bn(2,g) and b<bn(2,g) else real(0)
def uHq(g: Nat, a: Nat, b: Nat) -> Real:
    return uHp(g,b,a) if 2==2 and 0==1 and a<b else uHp(g,a,b)
@table(no(2),nb(2))
def uHh(r: Nat, a: Nat) -> Real:
    return sum((uHq(og(2,r),a,b)*CU(r,b)) for b in range(ol(2,r)))
@table(no(2),no(2))
def uH(p: Nat, r: Nat) -> Real:
    return sum((CU(p,a)*uHh(r,a)) for a in range(ol(2,p))) if og(2,p)==og(2,r) else real(0)
@table(nf(2,0),nf(2,0),ok(1),ok(1))
def HHt0(i: Nat, j: Nat, k: Nat, l: Nat) -> Real:
    return real(0) if 2==2 and 1==1 and i<j else I1(1,0,2,1,i,k,2,1,j,l)
def HHg0(i: Nat, j: Nat, k: Nat, l: Nat) -> Real:
    return HHt0(j,i,l,k) if 2==2 and 1==1 and i<j else HHt0(i,j,k,l)
@table(nf(2,1),nf(2,1),ok(1),ok(1))
def HHt1(i: Nat, j: Nat, k: Nat, l: Nat) -> Real:
    return real(0) if 2==2 and 1==1 and i<j else I1(0,1,2,1,i,k,2,1,j,l)
def HHg1(i: Nat, j: Nat, k: Nat, l: Nat) -> Real:
    return HHt1(j,i,l,k) if 2==2 and 1==1 and i<j else HHt1(i,j,k,l)
@table(nf(2,2),nf(2,2),ok(1),ok(1))
def HHt2(i: Nat, j: Nat, k: Nat, l: Nat) -> Real:
    return real(0) if 2==2 and 1==1 and i<j else I1(0,2,2,1,i,k,2,1,j,l)
def HHg2(i: Nat, j: Nat, k: Nat, l: Nat) -> Real:
    return HHt2(j,i,l,k) if 2==2 and 1==1 and i<j else HHt2(i,j,k,l)
def HHv(g: Nat, a: Nat, b: Nat) -> Real:
    x = px(2,0,g,a)
    y = px(2,1,g,a)
    z = px(2,2,g,a)
    X = px(2,0,g,b)
    Y = px(2,1,g,b)
    Z = px(2,2,g,b)
    return sum((HHg0(x,X,k,l)*HHg1(y,Y,k,l)*HHg2(z,Z,k,l)) for k in range(ok(1)) for l in range(ok(1)))
@table(4,nb(2),nb(2))
def HHp(g: Nat, a: Nat, b: Nat) -> Real:
    return (real(0) if 2==2 and 1==1 and a<b else HHv(g,a,b)) if a<bn(2,g) and b<bn(2,g) else real(0)
def HHq(g: Nat, a: Nat, b: Nat) -> Real:
    return HHp(g,b,a) if 2==2 and 1==1 and a<b else HHp(g,a,b)
@table(no(2),nb(2))
def HHh(r: Nat, a: Nat) -> Real:
    return sum((HHq(og(2,r),a,b)*CU(r,b)) for b in range(ol(2,r)))
@table(no(2),no(2))
def HH(p: Nat, r: Nat) -> Real:
    return sum((CU(p,a)*HHh(r,a)) for a in range(ol(2,p))) if og(2,p)==og(2,r) else real(0)
def okind(l: Nat) -> Nat: ...
def YY(j: Nat, l: Nat) -> Real: ...
def hh(p: Nat, q: Nat) -> Real: ...
NA = no(0)
def bl(n: Nat) -> Real:
    return -(13.15/(real(n)+1))**2/2
SW = sum(((bl(6)-bl(j+l))**2) for l in range(6) for k in range(2*l+1) for j in range(6-l))
assert show(SW+sum((dl(okind(i),1)*aS(i,j)**2*dl(okind(j),1)) for i in range(NA) for j in range(NA))+2*sum((dl(okind(i),1)*aA(i,i)) for i in range(NA)))<=0.0225
assert show(SW+sum((dl(okind(i),2)*aS(i,j)**2*dl(okind(j),2)) for i in range(NA) for j in range(NA))+2*sum((dl(okind(i),2)*aB(i,i)) for i in range(NA)))<=0.0225
@table(NA)
def fw(l: Nat) -> Real:
    return 7/13*dl(okind(l),1)+6/13*dl(okind(l),2)
@table(NA,NA)
def YS(l: Nat, k: Nat) -> Real:
    return sum((sS(l,m)*YY(k,m)) for m in range(NA))
@table(NA,NA)
def RR(j: Nat, k: Nat) -> Real:
    return sum((YY(j,l)*YS(l,k)) for l in range(NA))-sum((YY(j,l)*sH(l,k)) for l in range(NA))-sum((YY(k,l)*sH(l,j)) for l in range(NA))+HH(j,k)
@table(NA,NA)
def FF(j: Nat, k: Nat) -> Real:
    return sum((fw(l)*((dl(l,j)-sU(l,j))*(dl(l,k)-sU(l,k)))) for l in range(NA))
assert MM<=NA and psd(MM,lambda p,q:dl(p,q)-aS(p,q))
assert psd(NA,lambda j,k:2*YY(j,k)-uH(j,k)-FF(j,k)-0.8*RR(j,k)-(hh(j,k) if j<MM and k<MM else real(0)))

def Len(e: Nat) -> Nat: ...
def Lea(e: Nat, x: Nat) -> Nat: ...
def Leb(e: Nat, x: Nat) -> Nat: ...
def Lei(e: Nat, a: Nat, b: Nat) -> Nat: ...
def Lst(m: Nat, x: Nat) -> Nat: ...
def Lln(m: Nat, x: Nat) -> Nat: ...
@table(3,NU,kn(0+2)+1,36)
def Lvc(d: Nat, u: Nat, k: Nat, m: Nat) -> Real:
    return vc(0,d,u,kt(0+2,k),m) if m<pn(0,d,u) else real(0)
def Lj(d: Nat, x: Nat, y: Nat, k: Nat) -> Real:
    t = kt(0+2,k)/(pa(0,d,y)+kt(0+2,k))
    a = pa(0,d,x)+pa(0,d,y)*t
    b = pb(0,d,x)+pb(0,d,y)*t
    u = b/(2*a)
    v = 1/(2*a)
    z0 = g0(0,a,u)
    z1 = gE(0,a,1.1-u)
    z2 = gE(0,a,-1.1-u)
    @table(pn(0,d,x)+pn(0,d,y)-1)
    def mm(n: Nat) -> Real:
        return mo(n,0,u,v,0,z0,z1,z2)
    return gz(a,b,pk(0,d,x)+0)*sum((pc(0,d,x,m)*sum((Lvc(d,y,k,n)*mm(m+n)) for n in range(pn(0,d,y)))) for m in range(pn(0,d,x)))
def Ljz(d: Nat, x: Nat, y: Nat, k: Nat) -> Real:
    return real(0) if d<2 and (trow(x)+tcol(x)+trow(y)+tcol(y))%2==1 else Lj(d,x,y,k)
@table(tri(tri(sz(3*0+0))),kn(0+2)+1)
def Lj0(y: Nat, k: Nat) -> Real:
    return (kw(0+2,k) if 0==0 else real(1))*Ljz(0,trow(y),tcol(y),k)
@table(tri(tri(sz(3*0+1))),kn(0+2)+1)
def Lj1(y: Nat, k: Nat) -> Real:
    return (kw(0+2,k) if 1==0 else real(1))*Ljz(1,trow(y),tcol(y),k)
@table(tri(tri(sz(3*0+2))),kn(0+2)+1)
def Lj2(y: Nat, k: Nat) -> Real:
    return (kw(0+2,k) if 2==0 else real(1))*Ljz(2,trow(y),tcol(y),k)
def Lf0(a: Nat, b: Nat, c: Nat, d: Nat) -> Real:
    x = tx(pu(0,0,a,b),pu(0,0,c,d))
    y = tx(pu(0,1,a,b),pu(0,1,c,d))
    z = tx(pu(0,2,a,b),pu(0,2,c,d))
    return th(kk(a,b),kk(c,d))*sum((Lj0(x,k)*Lj1(y,k)*Lj2(z,k)) for k in range(kn(0+2)+1))
@table(Len(0)+1)
def Lo0(x: Nat) -> Nat:
    return 0 if x==0 else Lo0(x-1)+Lln(0,x-1)//32+1
@table(Lo0(Len(0)))
def Lr0(i: Nat) -> Nat:
    return 0 if i==0 else (Lr0(i-1)+1 if Lo0(Lr0(i-1)+1)<=i else Lr0(i-1))
@table(32*Lo0(Len(0)))
def Lt0(i: Nat) -> Real:
    x = Lr0(i//32)
    y = i-32*Lo0(x)
    return Lf0(Lea(0,x),Leb(0,x),Lea(0,Lst(0,x)+y),Leb(0,Lst(0,x)+y)) if y<Lln(0,x) else real(0)
def Lg0(a: Nat, b: Nat, c: Nat, d: Nat) -> Real:
    x = Lei(0,a,b)
    y = Lei(0,c,d)-Lst(0,x)
    i = 32*Lo0(x)+y
    return Lt0(i) if y<Lln(0,x) and Lr0(i//32)==x and Lea(0,x)==a and Leb(0,x)==b and Lea(0,Lst(0,x)+y)==c and Leb(0,Lst(0,x)+y)==d else Lf0(a,b,c,d)
def Lf1(a: Nat, b: Nat, c: Nat, s: Nat) -> Real:
    return sum((real(0) if kk(a,b)<kk(c,4*d+og(0,s)) else CA(s,d)*Lg0(a,b,max(c,4*d+og(0,s)),min(c,4*d+og(0,s)))) for d in range(ol(0,s)))
@table(Len(0)+1)
def Lo1(x: Nat) -> Nat:
    return 0 if x==0 else Lo1(x-1)+Lln(1,x-1)//32+1
@table(Lo1(Len(0)))
def Lr1(i: Nat) -> Nat:
    return 0 if i==0 else (Lr1(i-1)+1 if Lo1(Lr1(i-1)+1)<=i else Lr1(i-1))
@table(32*Lo1(Len(0)))
def Lt1(i: Nat) -> Real:
    x = Lr1(i//32)
    y = i-32*Lo1(x)
    return Lf1(Lea(0,x),Leb(0,x),Lea(1,Lst(1,x)+y),Leb(1,Lst(1,x)+y)) if y<Lln(1,x) else real(0)
def Lg1(a: Nat, b: Nat, c: Nat, d: Nat) -> Real:
    x = Lei(0,a,b)
    y = Lei(1,c,d)-Lst(1,x)
    i = 32*Lo1(x)+y
    return Lt1(i) if y<Lln(1,x) and Lr1(i//32)==x and Lea(0,x)==a and Leb(0,x)==b and Lea(1,Lst(1,x)+y)==c and Leb(1,Lst(1,x)+y)==d else Lf1(a,b,c,d)
def Lf2(a: Nat, b: Nat, r: Nat, s: Nat) -> Real:
    return sum((real(0) if kk(a,b)<ky(4*c+og(0,r)) else CA(r,c)*Lg1(a,b,4*c+og(0,r),s)) for c in range(ol(0,r)))
@table(Len(0)+1)
def Lo2(x: Nat) -> Nat:
    return 0 if x==0 else Lo2(x-1)+Lln(2,x-1)//32+1
@table(Lo2(Len(0)))
def Lr2(i: Nat) -> Nat:
    return 0 if i==0 else (Lr2(i-1)+1 if Lo2(Lr2(i-1)+1)<=i else Lr2(i-1))
@table(32*Lo2(Len(0)))
def Lt2(i: Nat) -> Real:
    x = Lr2(i//32)
    y = i-32*Lo2(x)
    return Lf2(Lea(0,x),Leb(0,x),Lea(2,Lst(2,x)+y),Leb(2,Lst(2,x)+y)) if y<Lln(2,x) else real(0)
def Lg2(a: Nat, b: Nat, c: Nat, d: Nat) -> Real:
    x = Lei(0,a,b)
    y = Lei(2,c,d)-Lst(2,x)
    i = 32*Lo2(x)+y
    return Lt2(i) if y<Lln(2,x) and Lr2(i//32)==x and Lea(0,x)==a and Leb(0,x)==b and Lea(2,Lst(2,x)+y)==c and Leb(2,Lst(2,x)+y)==d else Lf2(a,b,c,d)
def Lf3(r: Nat, s: Nat, a: Nat, q: Nat) -> Real:
    return sum((CA(q,b)*Lg2(max(a,4*b+og(0,q)),min(a,4*b+og(0,q)),r,s)) for b in range(ol(0,q)))
@table(Len(2)+1)
def Lo3(x: Nat) -> Nat:
    return 0 if x==0 else Lo3(x-1)+Lln(3,x-1)//32+1
@table(Lo3(Len(2)))
def Lr3(i: Nat) -> Nat:
    return 0 if i==0 else (Lr3(i-1)+1 if Lo3(Lr3(i-1)+1)<=i else Lr3(i-1))
@table(32*Lo3(Len(2)))
def Lt3(i: Nat) -> Real:
    x = Lr3(i//32)
    y = i-32*Lo3(x)
    return Lf3(Lea(2,x),Leb(2,x),Lea(1,Lst(3,x)+y),Leb(1,Lst(3,x)+y)) if y<Lln(3,x) else real(0)
def Lg3(a: Nat, b: Nat, c: Nat, d: Nat) -> Real:
    x = Lei(2,a,b)
    y = Lei(1,c,d)-Lst(3,x)
    i = 32*Lo3(x)+y
    return Lt3(i) if y<Lln(3,x) and Lr3(i//32)==x and Lea(2,x)==a and Leb(2,x)==b and Lea(1,Lst(3,x)+y)==c and Leb(1,Lst(3,x)+y)==d else Lf3(a,b,c,d)
def Lf4(r: Nat, s: Nat, p: Nat, q: Nat) -> Real:
    return sum((CA(p,a)*Lg3(r,s,4*a+og(0,p),q)) for a in range(ol(0,p)))
@table(Len(2)+1)
def Lo4(x: Nat) -> Nat:
    return 0 if x==0 else Lo4(x-1)+Lln(4,x-1)//32+1
@table(Lo4(Len(2)))
def Lr4(i: Nat) -> Nat:
    return 0 if i==0 else (Lr4(i-1)+1 if Lo4(Lr4(i-1)+1)<=i else Lr4(i-1))
@table(32*Lo4(Len(2)))
def Lt4(i: Nat) -> Real:
    x = Lr4(i//32)
    y = i-32*Lo4(x)
    return Lf4(Lea(2,x),Leb(2,x),Lea(2,Lst(4,x)+y),Leb(2,Lst(4,x)+y)) if y<Lln(4,x) else real(0)
def Lg4(a: Nat, b: Nat, c: Nat, d: Nat) -> Real:
    x = Lei(2,a,b)
    y = Lei(2,c,d)-Lst(4,x)
    i = 32*Lo4(x)+y
    return Lt4(i) if y<Lln(4,x) and Lr4(i//32)==x and Lea(2,x)==a and Leb(2,x)==b and Lea(2,Lst(4,x)+y)==c and Leb(2,Lst(4,x)+y)==d else Lf4(a,b,c,d)
def Le0(p: Nat, q: Nat, r: Nat, s: Nat) -> Real:
    return Lg4(r,s,p,q)+Lg4(p,q,r,s)
def Le1(p: Nat, q: Nat, r: Nat, s: Nat) -> Real:
    return Le0(q,p,r,s) if ky(4*p+og(0,p))<ky(4*q+og(0,q)) else Le0(p,q,r,s)
def Ler(p: Nat, q: Nat, r: Nat, s: Nat) -> Real:
    return (Le1(p,q,s,r) if ky(4*r+og(0,r))<ky(4*s+og(0,s)) else Le1(p,q,r,s)) if gx(og(0,p),og(0,q))==gx(og(0,r),og(0,s)) else real(0)
def dn(g: Nat) -> Nat: ...
def dp(g: Nat, i: Nat) -> Nat: ...
def dq(g: Nat, i: Nat) -> Nat: ...
def mgR(z: Nat) -> Real: ...
def mgZ(z: Nat) -> Real: ...
def scR() -> Real: ...
def scZ() -> Real: ...
DN = dn(0)
def wt(g: Nat, i: Nat) -> Nat:
    return 1 if dp(g,i)==dq(g,i) else 2
assert all((sum(((wt(g,i) if dp(g,i)==p and dq(g,i)==q else 0)+(wt(g,i) if dq(g,i)==p and dp(g,i)==q else 0)) for g in range(4) for i in range(dn(g)))==2) for p in range(MM) for q in range(MM))
assert all((dp(g,i)<MM and dq(g,i)<MM and gp(dp(g,i),dq(g,i))==g) for g in range(4) for i in range(dn(g)))
def sg(z: Nat) -> Real:
    return real(1) if z%2==0 else -1
def Z2(p: Nat, q: Nat, r: Nat, s: Nat) -> Real:
    return Zf(p,q,r,s)+Zf(q,p,s,r)
def Rb(z: Nat, i: Nat, j: Nat) -> Real:
    g = z//2
    return 2*(Ler(dp(g,i),dp(g,j),dq(g,i),dq(g,j))+sg(z)*Ler(dp(g,i),dq(g,j),dq(g,i),dp(g,j)))
def Zb(z: Nat, i: Nat, j: Nat) -> Real:
    g = z//2
    return wt(g,i)*wt(g,j)*(Z2(dp(g,i),dq(g,i),dp(g,j),dq(g,j))+sg(z)*Z2(dp(g,i),dq(g,i),dq(g,j),dp(g,j)))/8
def qz(x: Real, k: Nat, a: Nat) -> Nat:
    return a if k==0 else qz(x,k-1,a+2**(k-1) if a+2**(k-1)<=x else a)
def qq(x: Real) -> Nat:
    return 0 if abs(x)<0.499 else 2*qz(abs(x)+0.4999,37,0)+(1 if x<0 else 0)
def dv(x: Nat) -> Real:
    return real(x//2) if x%2==0 else -real(x//2)
@table(8,tri(DN))
def Rt(z: Nat, u: Nat) -> Nat:
    return qq((Rb(z,trow(u),tcol(u))+dl(trow(u),tcol(u))*mgR(z))*scR()) if trow(u)<dn(z//2) else 0
@table(8,tri(DN))
def Zt(z: Nat, u: Nat) -> Nat:
    return qq((Zb(z,trow(u),tcol(u))+dl(trow(u),tcol(u))*mgZ(z))*scZ()) if trow(u)<dn(z//2) else 0
@table(8,DN,DN)
def Rq(z: Nat, i: Nat, j: Nat) -> Nat:
    return Rt(z,tx(i,j))
@table(8,DN,DN)
def Zq(z: Nat, i: Nat, j: Nat) -> Nat:
    return Zt(z,tx(i,j))
assert 0<scR() and 0<scZ()
def eR(z: Nat, i: Nat, j: Nat) -> Real:
    return dv(Rq(z,i,j))-scR()*Rb(z,i,j)
def eZ(z: Nat, i: Nat, j: Nat) -> Real:
    return dv(Zq(z,i,j))-scZ()*Zb(z,i,j)
assert all((sum(((abs(eR(z,i,j))+abs(eR(z,j,i)))/2) for j in range(dn(z//2)))<=2*eR(z,i,i)) for z in range(8) for i in range(dn(z//2)))
assert all((sum(((abs(eZ(z,i,j))+abs(eZ(z,j,i)))/2) for j in range(dn(z//2)))<=2*eZ(z,i,i)) for z in range(8) for i in range(dn(z//2)))
def enc(p: Nat, n: Nat) -> Nat:
    return 2*(p-2*n) if 2*n<=p else 2*(2*n-p)+1
def nta(z: Nat, i: Nat, l: Nat, y: Nat) -> Nat:
    return 0 if y==0 else Rq(z,i,l)//2*(y//2)
def ntm(x: Nat, y: Nat) -> Nat:
    return (x%2+y%2)%2*(x//2*(y//2))
def ntb(z: Nat, i: Nat, l: Nat, y: Nat) -> Nat:
    return 0 if y==0 else ntm(Rq(z,i,l),y)
def ntc(x: Nat, y: Nat) -> Nat:
    return (x%2+y%2)%2*(x//2//268435456*(y//2))
def ntd(x: Nat, y: Nat) -> Nat:
    return (x%2+y%2)%2*(x//2%268435456*(y//2))
@table(8,DN,DN)
def Tq(z: Nat, i: Nat, k: Nat) -> Nat:
    return enc(sum((nta(z,i,l,Zq(z,k,l))) for l in range(dn(z//2))),sum((ntb(z,i,l,Zq(z,k,l))) for l in range(dn(z//2)))) if i<dn(z//2) and k<dn(z//2) else 0
def Ou(z: Nat, i: Nat, j: Nat) -> Real:
    n = dn(z//2)
    return 268435456*dv(enc(sum((Tq(z,i,l)//2//268435456*(Rq(z,j,l)//2)) for l in range(n)),sum((ntc(Tq(z,i,l),Rq(z,j,l))) for l in range(n))))+dv(enc(sum((Tq(z,i,l)//2%268435456*(Rq(z,j,l)//2)) for l in range(n)),sum((ntd(Tq(z,i,l),Rq(z,j,l))) for l in range(n))))
def Fi(z: Nat, i: Nat, j: Nat) -> Real:
    return scR()*scZ()*dv(Rq(z,i,j))-Ou(z,i,j)-dl(i,j)
assert all((psd(dn((2*g+s)//2),lambda i,j:real(0) if i<j else Fi(2*g+s,i,j) if i==j else 2*Fi(2*g+s,i,j))) for g in range(4) for s in range(2))

assert psd(MM,lambda p,q:0.999988*hh(p,q)-Yf(p,q))
LB = show(42/1.1-26*0.999988-0.28-Cf)

assert -79.90592<=LB and UB()<=-79.58756
```

The certificate's arrays, by value or by size: nf = [[132, 140, 223], [34, 34, 41], [84, 92, 114]]; fdeg: 3 × 3 × 223; fad: 3 × 3 × 223; fcd: 3 × 3 × 223; fpd: 3 × 3 × 223 × 20; pidx: 3 × 3 × 4 × 800; bn = [[576, 344, 364, 188], [88, 26, 45, 12], [800, 300, 420, 150]]; no = [302, 74, 302]; sz = [31, 39, 47, 33, 33, 41, 120, 60000]; ogd: 3 × 302; old: 3 × 302; kn = [39, 57, 11, 23]; ktd: 5 × 70; kw: 5 × 70; CA: 302 × 576; okind: 302; hh: 120 × 120; mesh: 20001; CU: 302 × 800; YY: 302 × 302; Len = [36046, 21236, 7260]; Lea: 3 × 36046; Leb: 3 × 36046; Lei: 3 × 461 × 461; Lst: 5 × 36046; Lln: 5 × 36046; Uen = [14706, 9037, 2775]; Uea: 3 × 14706; Ueb: 3 × 14706; Uei: 3 × 349 × 349; Ust: 5 × 14706; Uln: 5 × 14706; um = [33, 13, 19, 9]; ul: 74; Cr: 4 × 33 × 88; UB = -79.58756325827059; occ: 60000 × 8; cco: 60000; sed: 1680000; dn = [2243, 1706, 1858, 1453]; dp: 4 × 2243; dq: 4 × 2243; scR = 134217728.0; scZ = 134217728.0; mgR: 8; mgZ: 8; xi: 3 × 120 × 120; xn = [[954, 664, 836, 550], [954, 664, 836, 550], [456, 242, 302, 152]]; xo = [[455535, 1236046, 1836095, 2383239], [0, 1015266, 1486229, 2231714], [911070, 1456826, 2185961, 2534764]]; xd: 2546392; kap: 120 × 120; xAd: 120 × 120; xBd: 120 × 120; xN = 0.5146916084553833.

The calls to `show` printed:

```text
[-5.999799973111269155346395e-6 +/- 3.94e-28]
[0.008773286261985232475096642 +/- 3.46e-28]
[0.008773286261985232382930700 +/- 1.22e-28]
[-79.90591198208360439668363 +/- 2.15e-25]
```

## Proof

Comments that start with `-->` or `/->` are Lean's own output: what is new in the first goal and its hypotheses before the next tactic, apart from very long entries. In them, … is a subterm that hasn't changed since that goal or hypothesis was last shown.

```lean
-- Left out here: 1384 repetitive declarations (Config, unit, unitOf, …, tacticIc_).
section
noncomputable section
namespace CN
open QM Numerics Finset
macro "isplit" : tactic => `(tactic| simp (disch := (intros; fun_prop)) only [integral_add, integral_sub, integral_finsetSum, integral_const_mul])
theorem tri_succ (i) : tri (i+1) = tri i+i+1 := by
  have : (i+1)*(i+1+1) = i*(i+1)+2*(i+1) := by ring
  unfold tri; omega
theorem trow_spec (u) : tri (trow u) ≤ u ∧ u < tri (trow u+1) := by
  induction u with
  | zero => rw [trow]; simp [tri]
  | succ u h => rw [trow]; simp only [Nat.add_one_ne_zero, if_false, Nat.add_sub_cancel]; split_ifs <;> simp only [tri_succ] at * <;> omega
theorem trow_tx (i j) : trow (tx i j) = max i j := by
  have m : StrictMono tri := strictMono_nat_of_lt_succ fun n => by rw [tri_succ]; omega
  have h := trow_spec (tx i j)
  have e : tx i j = tri (max i j)+min i j := rfl
  have := m.lt_iff_lt (a := trow (tx i j)) (b := max i j+1)
  have := (m.lt_iff_lt (a := max i j) (b := trow (tx i j)+1))
  have := tri_succ (max i j)
  omega
theorem tcol_tx (i j) : tcol (tx i j) = min i j := by rw [tcol, trow_tx]; simp [tx]
theorem maxmin {α} (f : ℕ → ℕ → α) (h : ∀ i j, f i j = f j i) (i j) : f (max i j) (min i j) = f i j := by
  rcases le_total i j with k | k <;> simp [k, h i j]
def ex (a b k x : ℝ) := Real.exp (-a*x^2+b*x+k)
def PG (n : ℕ) (c : ℕ → ℝ) (a b k x : ℝ) := (∑ m ∈ range (n), c m*x^m)*ex a b k x
variable {a b k : ℝ}
theorem ex_mul (a b k a' b' k' x) : ex a b k x*ex a' b' k' x = ex (a+a') (b+b') (k+k') x := by
  simp only [ex, ← Real.exp_add]; congr 1; ring
theorem ex_sq (h : 0 < a) (x) : ex a b k x = Real.exp (k+b*b/(4*a))*Real.exp (-a*(x-b/(2*a))^2) := by
  rw [ex, ← Real.exp_add]; congr 1; field_simp; /-> ⊢ a * (x * (-(a * x) + b) + k) * 4 * 2 ^ 2 = (a * k * 4 + b ^ 2) * 2 ^ 2 + -(4 * (a * x * 2 - b) ^ 2) -/ ring
theorem ex_trial (h : 0 < a) (b k) : Trial (ex a b k) := by
  have : Trial fun x : ℝ => Real.exp (k+b*b/(4*a))*Real.exp (-a*‖x-b/(2*a)‖^2) := by fun_prop (disch := positivity)
  convert this using 1; ext x; /-> x : ℝ  ⊢ ex a b k x = Real.exp (k + b * b / (4 * a)) * Real.exp (-a * ‖x - b / (2 * a)‖ ^ 2) -/ simp [ex_sq h]
theorem ex_int (h : 0 < a) (n : ℕ) : Integrable fun x => x^n*ex a b k x := by
  have := ex_trial h b k; fun_prop
theorem ex_d (n : ℕ) (a b k x) : HasDerivAt (fun x => x^n*ex a b k x) (n*(x^(n-1)*ex a b k x)+b*(x^n*ex a b k x)-2*a*(x^(n+1)*ex a b k x)) x := by
  refine ((hasDerivAt_pow n x).mul (((((hasDerivAt_pow 2 x).const_mul (-a)).add ((hasDerivAt_id' x).const_mul b)).add_const k).exp)).congr_deriv ?_
  --> ⊢ ↑n * x ^ (n - 1) * Real.exp (((fun y => -a * y ^ 2) + fun y => b * y) x + k) + x ^ n * (Real.exp (((fun y => -a * y ^ 2) + fun y => b * y) x + k) * (-a * (↑2 * x ^ (2 - 1)) + b * 1)) = … - 2 * a * (x ^ (n + 1) * ex a b k x)
  simp [ex]; /-> ⊢ ↑n * x ^ (n - 1) * Real.exp (-(a * x ^ 2) + b * x + k) + x ^ n * (Real.exp (-(a * x ^ 2) + b * x + k) * (-(a * (2 * x)) + b)) = ↑n * (x ^ (n - 1) * Real.exp (-(a * x ^ 2) + b * x + k)) + b * (x ^ n * Real.exp (-(a * x ^ 2) + b * x + k)) - 2 * a * (x ^ (n + 1) * Real.exp (-(a * x ^ 2) + b * x + k)) -/ ring
def cut (s : ℕ) (x : ℝ) : ℝ := if s=0 ∨ |x|<1.1 then 1 else 0
@[simp] theorem cut0 (x) : cut 0 x = 1 := by simp [cut]
@[fun_prop] theorem cut_slow (s) : Slow (cut s) :=
  .of_bounded (Measurable.ite (by measurability) measurable_const measurable_const) 1 fun x => by unfold cut; /-> ⊢ |if s = 0 ∨ |x| < 1.1 then 1 else 0| ≤ 1 -/ split_ifs <;> simp
theorem cut_int {s} (h : s≠0) (f : ℝ → ℝ) : ∫ x, cut s x*f x = ∫ x in (-1.1)..1.1, f x := by
  rw [intervalIntegral.integral_of_le (by norm_num), integral_Ioc_eq_integral_Ioo, ← integral_indicator measurableSet_Ioo]
  --> ⊢ ∫ (x : ℝ), cut s x * f x = ∫ (x : ℝ), (Set.Ioo (-1.1) 1.1).indicator f x ∂volume
  ic x; /-> x : ℝ  ⊢ cut s x * f x = (Set.Ioo (-1.1) 1.1).indicator f x -/ simp [cut, h, Set.indicator, abs_lt]
def gm (s n : ℕ) (a b : ℝ) := mo n 0 (b/(2*a)) (1/(2*a)) 0 (g0 s a (b/(2*a))) (gE s a (1.1-b/(2*a))) (gE s a (-1.1-b/(2*a)))
theorem mo_eq (M : ℕ → ℝ) (z u v e f : ℝ) (h : ∀ n : ℕ, M (n+1) = u*M n+v*(n*M (n-1)-1.1^n*(z*e)+(-1.1)^n*(z*f))) (k : ℕ) :
    ∀ (n : ℕ) p q, n*M (n-1) = z*(n*p) → M n = z*q → M (n+k) = z*mo k n u v p q (1.1^n*e) ((-1.1)^n*f) := by
  induction k with
  --> ⊢ ∀ (n : ℕ) (p q : ℝ), ↑n * M (n - 1) = z * (↑n * p) → M n = z * q → M (n + 0) = z * mo 0 n u v p q (1.1 ^ n * e) ((-1.1) ^ n * f)
  | zero => intro n p q _ h; rw [mo]; /-> n : ℕ;  p q : ℝ;  a✝ : ↑n * M (n - 1) = z * (↑n * p);  h : M n = z * q  ⊢ M (n + 0) = z * if 0 = 0 then q else mo (0 - 1) (n + 1) u v q (u * q + v * (↑n * p - 1.1 ^ n * e + (-1.1) ^ n * f)) (1.1 * (1.1 ^ n * e)) (-1.1 * ((-1.1) ^ n * f)) -/ simpa
  | succ k ih =>
    --> ih : ∀ (n : ℕ) (p q : ℝ), ↑n * M (n - 1) = z * (↑n * p) → M n = z * q → M (n + k) = z * mo k n u v p q (1.1 ^ n * e) ((-1.1) ^ n * f)
    --> ⊢ ∀ (n : ℕ) (p q : ℝ), ↑n * M (n - 1) = z * (↑n * p) → M n = z * q → M (n + (k + 1)) = z * mo (k + 1) n u v p q (1.1 ^ n * e) ((-1.1) ^ n * f)
    intro n p q a b
    --> n : ℕ;  p q : ℝ;  a : ↑n * M (n - 1) = z * (↑n * p);  b : M n = z * q
    rw [mo, if_neg (by omega), show n+(k+1) = n+1+k by ring, ih (n+1) q (u*q+v*(n*p-1.1^n*e+(-1.1)^n*f)) (by simp [b]; ring) (by rw [h,a,b]; /-> ⊢ u * (z * q) + v * (z * (↑n * p) - 1.1 ^ n * (z * e) + (-1.1) ^ n * (z * f)) = z * (u * q + v * (↑n * p - 1.1 ^ n * e + (-1.1) ^ n * f)) -/ ring)]
    --> ⊢ z * mo k (n + 1) u v q (u * q + v * (↑n * p - 1.1 ^ n * e + (-1.1) ^ n * f)) (1.1 ^ (n + 1) * e) ((-1.1) ^ (n + 1) * f) = z * mo (k + 1 - 1) (n + 1) u v q (u * q + v * (↑n * p - 1.1 ^ n * e + (-1.1) ^ n * f)) (1.1 * (1.1 ^ n * e)) (-1.1 * ((-1.1) ^ n * f))
    congr 2 <;> ring
theorem moment (h : 0 < a) (s n) : ∫ x, cut s x*(x^n*ex a b k x) = gz a b k*gm s n a b := by
  have T := ex_trial h b k
  --> T : Trial (ex a b k)
  have P : 0 < √(Real.pi/a) := by positivity
  have := mo_eq (fun n => ∫ x, cut s x*(x^n*ex a b k x)) (gz a b k) (b/(2*a)) (1/(2*a)) (gE s a (1.1-b/(2*a))) (gE s a (-1.1-b/(2*a))) ?_ n 0 0 (g0 s a (b/(2*a))) (by simp) ?_
  --> this : ∫ (x : ℝ), cut s x * (x ^ (0 + n) * ex a b k x) = gz a b k * mo n 0 (b / (2 * a)) (1 / (2 * a)) 0 (g0 s a (b / (2 * a))) (1.1 ^ 0 * gE s a (1.1 - b / (2 * a))) ((-1.1) ^ 0 * gE s a (-1.1 - b / (2 * a)))
  · simpa only [zero_add, pow_zero, one_mul, gm] using this
  --> ⊢ ∀ (n : ℕ), ∫ (x : ℝ), cut s x * (x ^ (n + 1) * ex a b k x) = (b / (2 * a) * …) + 1 / (2 * a) * ((↑n * ∫ (x : ℝ), cut s x * (x ^ (n - 1) * ex a b k x)) - 1.1 ^ n * (gz a b k * gE s a (1.1 - b / (2 * a))) + (-1.1) ^ n * (gz a b k * gE s a (-1.1 - b / (2 * a))))
  · intro n
    have I : Integrable fun x => n*(x^(n-1)*ex a b k x)+b*(x^n*ex a b k x)-2*a*(x^(n+1)*ex a b k x) := by fun_prop
    have E : ∫ x, cut s x*(n*(x^(n-1)*ex a b k x)+b*(x^n*ex a b k x)-2*a*(x^(n+1)*ex a b k x)) = 1.1^n*(gz a b k*gE s a (1.1-b/(2*a)))-(-1.1)^n*(gz a b k*gE s a (-1.1-b/(2*a))) := by
      by_cases hs : s=0
      --> hs : s = 0
      · simpa [hs, gE] using integral_eq_zero_of_hasDerivAt_of_integrable (ex_d n a b k) I (ex_int h n)
      --> hs : ¬s = 0
      rw [cut_int hs, intervalIntegral.integral_eq_sub_of_hasDerivAt (fun x _ => ex_d n a b k x) I.intervalIntegrable]
      --> ⊢ 1.1 ^ n * ex a b k 1.1 - (-1.1) ^ n * ex a b k (-1.1) = …
      simp only [ex_sq h, gz, gE, if_neg hs, mul_assoc, mul_div_cancel₀ _ P.ne']
    simp only [mul_sub (cut _ _), mul_add (cut _ _), mul_left_comm (cut _ _) b, mul_left_comm (cut _ _) (n:ℝ), mul_left_comm (cut _ _) (2*a)] at E
    --> E : ∫ (x : ℝ), ↑n * (cut s x * (x ^ (n - 1) * ex a b k x)) + b * (cut s x * (x ^ n * ex a b k x)) - 2 * a * (cut s x * (x ^ (n + 1) * ex a b k x)) = …
    revert E; isplit; intro E
    --> E : ((↑n * ∫ (a_1 : ℝ), cut s a_1 * (a_1 ^ (n - 1) * ex a b k a_1)) + b * ∫ (a_1 : ℝ), cut s a_1 * (a_1 ^ n * ex a b k a_1)) - 2 * a * ∫ (a_1 : ℝ), cut s a_1 * (a_1 ^ (n + 1) * ex a b k a_1) = …
    have : a*a⁻¹=1 := mul_inv_cancel₀ h.ne'
    linear_combination (-1/(2*a))*E-(∫ x, cut s x*(x^(n+1)*ex a b k x))*this
  --> ⊢ ∫ (x : ℝ), cut s x * (x ^ 0 * ex a b k x) = gz a b k * g0 s a (b / (2 * a))
  · by_cases hs : s=0
    --> hs : s = 0
    · simp only [hs, cut0, pow_zero, one_mul, ex_sq h, integral_const_mul]
      --> ⊢ Real.exp (k + b * b / (4 * a)) * ∫ (a_1 : ℝ), Real.exp (-a * (a_1 - b / (2 * a)) ^ 2) = gz a b k * g0 0 a (b / (2 * a))
      rw [integral_sub_right_eq_self (fun x => Real.exp (-a*x^2)), integral_gaussian]; /-> ⊢ Real.exp (k + b * b / (4 * a)) * √(Real.pi / a) = gz a b k * g0 0 a (b / (2 * a)) -/ simp [gz,g0]
    --> hs : ¬s = 0
    have q : 0<√a := by positivity
    simp only [cut_int hs, pow_zero, one_mul, ex_sq h, intervalIntegral.integral_const_mul, gz, g0, if_neg hs, mul_assoc, Numerics.erf]
    congr 1
    --> ⊢ … = √(Real.pi / a) * …
    rw [intervalIntegral.integral_comp_sub_right (fun x => Real.exp (-a*x^2)), ← mul_sub, intervalIntegral.integral_interval_sub_left (Continuous.intervalIntegrable (by fun_prop) _ _) (Continuous.intervalIntegrable (by fun_prop) _ _), ← intervalIntegral.mul_integral_comp_mul_left, Real.sqrt_div' _ h.le]
    --> ⊢ ∫ (x : ℝ) in -1.1 - b / (2 * a)..1.1 - b / (2 * a), Real.exp (-a * x ^ 2) = √Real.pi / √a * (2 / √Real.pi * (√a * ∫ (x : ℝ) in -1.1 - b / (2 * a)..1.1 - b / (2 * a), Real.exp (-(√a * x) ^ 2)) / 2)
    simp only [mul_pow, Real.sq_sqrt h.le, neg_mul]
    --> ⊢ ∫ (x : ℝ) in -1.1 - b / (2 * a)..1.1 - b / (2 * a), Real.exp (-(a * x ^ 2)) = √Real.pi / √a * (2 / √Real.pi * (√a * ∫ (x : ℝ) in -1.1 - b / (2 * a)..1.1 - b / (2 * a), Real.exp (-(a * x ^ 2))) / 2)
    have : ∀ z : ℝ, z = √Real.pi/√a*(2/√Real.pi*(√a*z)/2) := fun z => by field_simp
    exact this _
theorem PG_trial (h : 0 < a) (n c b k) : Trial (PG n c a b k) := by
  have := ex_trial h b k; unfold PG; /-> this : Trial (ex a b k)  ⊢ Trial fun x => (∑ m ∈ range n, c m * x ^ m) * ex a b k x -/ fun_prop
def GI (s n : ℕ) (c : ℕ → ℝ) (N : ℕ) (C : ℕ → ℝ) (a b k : ℝ) := gz a b k*∑ m ∈ range (n), c m*∑ l ∈ range (N), C l*gm s (m+l) a b
theorem PG_int {s n c N C a' b' k'} (h : 0 < a+a') : ∫ x, cut s x*(PG n c a b k x*PG N C a' b' k' x) = GI s n c N C (a+a') (b+b') (k+k') := by
  have T := ex_trial h (b+b') (k+k')
  --> T : Trial (ex (a + a') (b + b') (k + k'))
  trans ∫ x, ∑ m ∈ range (n), ∑ l ∈ range (N), (c m*C l)*(cut s x*(x^(m+l)*ex (a+a') (b+b') (k+k') x))
  --> ⊢ … = ∫ (x : ℝ), ∑ m ∈ range n, ∑ l ∈ range N, c m * C l * (cut s x * (x ^ (m + l) * ex (a + a') (b + b') (k + k') x))
  · ic x; simp only [PG, ← ex_mul]; simp only [sum_mul]; simp only [mul_sum]; sc; /-> x : ℝ;  a✝¹ : x✝¹ ∈ range n;  a✝ : x✝ ∈ range N  ⊢ cut s x * (c x✝¹ * x ^ x✝¹ * ex a b k x * (C x✝ * x ^ x✝ * ex a' b' k' x)) = c x✝¹ * C x✝ * (cut s x * (x ^ (x✝¹ + x✝) * (ex a b k x * ex a' b' k' x))) -/ ring
  --> ⊢ ∫ (x : ℝ), ∑ m ∈ range n, ∑ l ∈ range N, c m * C l * (cut s x * (x ^ (m + l) * ex (a + a') (b + b') (k + k') x)) = …
  isplit; simp only [moment h, GI, mul_sum]; sc; /-> a✝¹ : x✝¹ ∈ range n;  a✝ : x✝ ∈ range N  ⊢ c x✝¹ * C x✝ * (gz (a + a') (b + b') (k + k') * gm s (x✝¹ + x✝) (a + a') (b + b')) = gz (a + a') (b + b') (k + k') * (c x✝¹ * (C x✝ * gm s (x✝¹ + x✝) (a + a') (b + b'))) -/ ring
theorem dl_sum {m n} (h : m < n) (f : ℕ → ℝ) : ∑ l ∈ range (n), dl m l*f l = f m := by simp [dl,h]
theorem PG_sum (n N) (c : ℕ → ℝ) (C : ℕ → ℕ → ℝ) (x) : PG N (fun l => ∑ m ∈ range (n), c m*C m l) a b k x = ∑ m ∈ range (n), c m*PG N (C m) a b k x := by
  simp only [PG, sum_mul, mul_sum]; rw [sum_comm]; sc; /-> a✝¹ : x✝¹ ∈ range n;  a✝ : x✝ ∈ range N  ⊢ c x✝¹ * C x✝¹ x✝ * x ^ x✝ * ex a b k x = c x✝¹ * (C x✝¹ x✝ * x ^ x✝ * ex a b k x) -/ ring
theorem PG_d (n c a b k x) : HasDerivAt (PG n c a b k) (PG (n+1) (fun l => ∑ m ∈ range (n), c m*(dl (m-1) l*m+dl m l*b-dl (m+1) l*(2*a))) a b k x) x := by
  rw [PG_sum]; unfold PG
  --> ⊢ HasDerivAt (fun x => (∑ m ∈ range n, c m * x ^ m) * ex a b k x) (∑ m ∈ range n, c m * ((∑ m_1 ∈ range (n + 1), (fun l => dl (m - 1) l * ↑m + dl m l * b - dl (m + 1) l * (2 * a)) m_1 * x ^ m_1) * ex a b k x)) x
  simp only [sum_mul (range n), mul_assoc (c _)]
  --> ⊢ HasDerivAt (fun x => ∑ x_1 ∈ range n, c x_1 * (x ^ x_1 * ex a b k x)) (∑ x_1 ∈ range n, c x_1 * ((∑ x_2 ∈ range (n + 1), (dl (x_1 - 1) x_2 * ↑x_1 + dl x_1 x_2 * b - dl (x_1 + 1) x_2 * (2 * a)) * x ^ x_2) * ex a b k x)) x
  refine HasDerivAt.fun_sum fun m hm => .const_mul _ ((ex_d m a b k x).congr_deriv ?_)
  --> m : ℕ;  hm : m ∈ range n
  --> ⊢ ↑m * (x ^ (m - 1) * ex a b k x) + b * (x ^ m * ex a b k x) - 2 * a * (x ^ (m + 1) * ex a b k x) = (∑ x_1 ∈ range (n + 1), (dl (m - 1) x_1 * ↑m + dl m x_1 * b - dl (m + 1) x_1 * (2 * a)) * x ^ x_1) * ex a b k x
  rw [mem_range] at hm
  --> hm : m < n
  simp (disch := omega) only [sub_mul, add_mul, sum_add_distrib, sum_sub_distrib, mul_assoc, dl_sum] <;> ring
def F0 (w d i) := PG (fdeg w d i) (co0 w d i) (fa w d i) (fb w d i) (fk w d i)
def F1 (w d i) := PG (nc w d i) (co1 w d i) (fa w d i) (fb w d i) (fk w d i)
def F2 (w d i) := PG (nc w d i+1) (co2 w d i) (fa w d i) (fb w d i) (fk w d i)
def F3 (w d i) := PG (nc w d i+2) (co3 w d i) (fa w d i) (fb w d i) (fk w d i)
theorem fa_pos (w d i) : 0 < fa w d i := lt_max_of_lt_right (by norm_num)
@[fun_prop] theorem F0_t (w d i) : Trial (F0 w d i) := PG_trial (fa_pos ..) ..
@[fun_prop] theorem F1_t (w d i) : Trial (F1 w d i) := PG_trial (fa_pos ..) ..
theorem F1_d (w d i x) : HasDerivAt (F1 w d i) (F2 w d i x) x := PG_d ..
theorem F2_d (w d i x) : HasDerivAt (F2 w d i) (F3 w d i x) x := PG_d ..
theorem F1_eq (w d i x) : F1 w d i x = (if w≠0 ∧ d=0 then 1.21-x^2 else 1)*F0 w d i x := by
  unfold F1 nc co1 F0; split_ifs
  --> h✝ : w ≠ 0 ∧ d = 0
  --> ⊢ PG (fdeg w d i + 2) (fun l => ∑ m ∈ range (fdeg w d i), co0 w d i m * (dl m l * 1.21 - dl (m + 2) l)) (fa w d i) (fb w d i) (fk w d i) x = (1.21 - x ^ 2) * PG (fdeg w d i) (co0 w d i) (fa w d i) (fb w d i) (fk w d i) x
  · rw [PG_sum]; simp only [PG, sum_mul (range (fdeg w d i)), mul_sum]
    --> ⊢ ∑ x_1 ∈ range (fdeg w d i), co0 w d i x_1 * ((∑ x_2 ∈ range (fdeg w d i + 2), (dl x_1 x_2 * 1.21 - dl (x_1 + 2) x_2) * x ^ x_2) * ex (fa w d i) (fb w d i) (fk w d i) x) = ∑ i_1 ∈ range (fdeg w d i), (1.21 - x ^ 2) * (co0 w d i i_1 * x ^ i_1 * ex (fa w d i) (fb w d i) (fk w d i) x)
    refine sum_congr rfl fun m hm => ?_
    --> m : ℕ;  hm : m ∈ range (fdeg w d i)
    --> ⊢ co0 w d i m * ((∑ x_1 ∈ range (fdeg w d i + 2), (dl m x_1 * 1.21 - dl (m + 2) x_1) * x ^ x_1) * …) = (1.21 - x ^ 2) * (co0 w d i m * x ^ m * …)
    rw [mem_range] at hm
    --> hm : m < fdeg w d i
    simp (disch := omega) only [sub_mul, sum_sub_distrib, mul_assoc, dl_sum] <;> ring
  --> h✝ : ¬(w ≠ 0 ∧ d = 0)
  --> ⊢ PG (fdeg w d i) (fun l => co0 w d i l) (fa w d i) (fb w d i) (fk w d i) x = 1 * PG (fdeg w d i) (co0 w d i) (fa w d i) (fb w d i) (fk w d i) x
  · simp
theorem F1_par {d} (h : d<2) (w i x) : F1 w d i (-x) = (-1)^i*F1 w d i x := by
  simp only [F1_eq, F0, PG, ex, fb, if_pos h, neg_sq, zero_mul, sum_mul, mul_sum]
  --> ⊢ ∑ i_1 ∈ range (fdeg w d i), (if w ≠ 0 ∧ d = 0 then 1.21 - x ^ 2 else 1) * (co0 w d i i_1 * (-x) ^ i_1 * Real.exp (-fa w d i * x ^ 2 + 0 + fk w d i)) = ∑ i_1 ∈ range (fdeg w d i), (-1) ^ i * ((if w ≠ 0 ∧ d = 0 then 1.21 - x ^ 2 else 1) * (co0 w d i i_1 * x ^ i_1 * Real.exp (-fa w d i * x ^ 2 + 0 + fk w d i)))
  refine sum_congr rfl fun m _ => ?_
  --> m : ℕ;  x✝ : m ∈ range (fdeg w d i)
  --> ⊢ … * (co0 w d i m * (-x) ^ m * …) = (-1) ^ i * (… * (co0 w d i m * x ^ m * …))
  by_cases e : m%2=i%2
  --> e : m % 2 = i % 2
  · rw [neg_pow x, neg_one_pow_eq_pow_mod_two m, e, ← neg_one_pow_eq_pow_mod_two]; /-> ⊢ … * (co0 w d i m * ((-1) ^ i * x ^ m) * …) = … -/ ring
  --> e : ¬m % 2 = i % 2
  · simp [co0,h,e]
theorem d_par {f g : ℝ → ℝ} {s} (h : ∀ x, HasDerivAt f (g x) x) (p : ∀ x, f (-x) = s*f x) (x) : g (-x) = -s*g x := by
  have a := (h (-x)).comp x (hasDerivAt_neg x)
  simp only [Function.comp_def, p] at a
  linarith [a.unique ((h x).const_mul s)]
theorem F3_par {d} (h : d<2) (w i x) : F3 w d i (-x) = (-1)^i*F3 w d i x := by
  simpa using d_par (F2_d w d i) (d_par (F1_d w d i) (F1_par h w i)) x
theorem odd_int {f : ℝ → ℝ} (h : ∀ x, f (-x) = -f x) : ∫ x, f x = 0 := by
  have := integral_neg_eq_self f volume
  simp only [h, integral_neg] at this; linarith
theorem sep_trial {f : Fin 3 → ℝ → ℝ} (h : ∀ d, Trial (f d)) : Trial fun x : Space => ∏ d, f d (x d) := by
  let e := EuclideanSpace.equiv (Fin 3) ℝ
  refine (Trial.prod h).comp (A := e) ⟨Tempered.clm e.toContinuousLinearMap, ‖e.symm.toContinuousLinearMap‖, fun x => ?_⟩
  have := e.symm.toContinuousLinearMap.le_opNorm (e x)
  simp only [ContinuousLinearEquiv.coe_coe, e.symm_apply_apply] at this
  nlinarith [norm_nonneg e.symm.toContinuousLinearMap]
def pr (w g a : ℕ) (x : Space) := ∏ d : Fin 3, F1 w d (px w d g a) (x d)
@[fun_prop] theorem pr_t (w g a) : Trial (pr w g a) := sep_trial fun _ => F1_t ..
def orb (w : ℕ) (C : ℕ → ℕ → ℝ) (r : ℕ) (x : Space) := ∑ a ∈ range (ol w r), C r a*pr w (og w r) a x
@[fun_prop] theorem orb_t (w C r) : Trial (orb w C r) := by unfold orb; /-> ⊢ Trial fun x => ∑ a ∈ range (ol w r), C r a * pr w (og w r) a x -/ fun_prop
theorem kt_nn (q k) : 0 ≤ kt q k := by unfold kt; split_ifs <;> simp
theorem og_lt (w r) : og w r<4 := Nat.mod_lt _ (by norm_num)
theorem KG_temp (q) : Tempered fun x : Space => KG q ‖x‖ :=
  Tempered.sum _ fun k _ => (Tempered.const _).mul (Tempered.gaussian .id (kt_nn q k))
def KS (q : ℕ) (x : Space) := KG q ‖x‖
@[fun_prop] theorem KS_t (q) : Tempered (KS q) := KG_temp q
@[fun_prop] theorem KS_s (q) : Slow (KS q) := (KS_t q).slow
theorem KS_eq (q x) : KS q x = ∑ k ∈ range (kn q+1), kw q k*∏ d, Real.exp (-kt q k*x d^2) := by
  simp only [KS, KG, EuclideanSpace.real_norm_sq_eq, mul_sum, Real.exp_sum]
theorem sep_int (f : Fin 3 → ℝ → ℝ) : ∫ x : Space, ∏ k, f k (x k) = ∏ k, ∫ x, f k x := by
  rw [← integral_fintype_prod_volume_eq_prod,
    ← (PiLp.volume_preserving_toLp (Fin 3)).integral_comp (MeasurableEquiv.toLp 2 _).measurableEmbedding]
def ct (s : ℕ) (x : Space) := cut s (x 0)
@[fun_prop] theorem ct_s (s) : Slow (ct s) := (cut_slow s).comp (by fun_prop)
@[simp] theorem ct0 (x) : ct 0 x = 1 := cut0 _
theorem ct_ct (s x) : ct s x*ct s x = ct s x := by unfold ct cut; /-> ⊢ ((if s = 0 ∨ |x.ofLp 0| < 1.1 then 1 else 0) * if s = 0 ∨ |x.ofLp 0| < 1.1 then 1 else 0) = if s = 0 ∨ |x.ofLp 0| < 1.1 then 1 else 0 -/ split_ifs <;> simp
def cA : Space := !₂[0,0,-0.508]
def cB : Space := !₂[0,0,0.592]
end CN
end
end

-- Module Ops
section
noncomputable section
namespace CN
open QM Numerics Finset
def O1 (w o d i k : ℕ) (x : ℝ) := ∑ e ∈ range (oe k d), ow o k d e*PG (oN w d i k) (oC w d i k) (fa w d i+oT o k) (fb w d i+oU o k d e) (fk w d i-oV o k d e) x
theorem oT_pos (w d i o k) : 0 < fa w d i+oT o k := add_pos_of_pos_of_nonneg (fa_pos ..) (by unfold oT ot; /-> ⊢ 0 ≤ if k < 4 then 0 else kt (oq o) (k - 4) -/ split_ifs <;> simp [kt_nn])
theorem O1_t (w o d i k) : Trial (O1 w o d i k) := Trial.sum _ fun _ _ => (PG_trial (oT_pos ..) ..).const_mul _
theorem O1_eq (w o d i k x) : O1 w o d i k x = (if k=d+1 then F3 w d i x else F1 w d i x)*∑ e ∈ range (oe k d), ow o k d e*Real.exp (-ot o k*(x-oc d e)^2) := by
  rw [O1, mul_sum]; refine sum_congr rfl fun e _ => ?_
  --> e : ℕ;  x✝ : e ∈ range (oe k d)
  --> ⊢ ow o k d e * PG (oN w d i k) (oC w d i k) (fa w d i + oT o k) (fb w d i + oU o k d e) (fk w d i - oV o k d e) x = … * (ow o k d e * …)
  have : ex (fa w d i+oT o k) (fb w d i+oU o k d e) (fk w d i-oV o k d e) x = ex (fa w d i) (fb w d i) (fk w d i) x*Real.exp (-ot o k*(x-oc d e)^2) := by
    simp only [ex, ← Real.exp_add, oT,oU,oV]; congr 1; /-> ⊢ -(fa w d i + ot o k) * x ^ 2 + (fb w d i + 2 * ot o k * oc d e) * x + (fk w d i - ot o k * oc d e ^ 2) = -fa w d i * x ^ 2 + fb w d i * x + fk w d i + -ot o k * (x - oc d e) ^ 2 -/ ring
  simp only [PG, this, oN, oC, F3, F1]; split_ifs <;> ring
theorem O1_par {d} (h : d<2) (w o i k x) : O1 w o d i k (-x) = (-1)^i*O1 w o d i k x := by
  simp [O1_eq, oc, h, F1_par h, F3_par h, mul_assoc]
theorem I1_eq (s d w o i k W O j l) : I1 s d w o i k W O j l = ∫ x, cut s x*(O1 w o d i k x*O1 W O d j l x) := by
  unfold I1; split_ifs with h
  --> h : d < 2 ∧ i % 2 ≠ j % 2  ⊢ 0 = ∫ (x : ℝ), cut s x * (O1 w o d i k x * O1 W O d j l x)
  · refine (odd_int fun x => ?_).symm
    --> x : ℝ
    --> ⊢ cut s (-x) * (O1 w o d i k (-x) * O1 W O d j l (-x)) = -(cut s x * (O1 w o d i k x * O1 W O d j l x))
    have : (-1:ℝ)^(i+j) = -1 := Odd.neg_one_pow (Nat.odd_iff.2 (by omega))
    rw [O1_par h.1, O1_par h.1, show cut s (-x) = cut s x by simp [cut]]
    --> ⊢ cut s x * ((-1) ^ i * O1 w o d i k x * ((-1) ^ j * O1 W O d j l x)) = …
    linear_combination cut s x*(O1 w o d i k x*O1 W O d j l x)*this
  --> h : ¬(d < 2 ∧ i % 2 ≠ j % 2)
  --> ⊢ ∑ e ∈ range (oe k d), ∑ f ∈ range (oe l d), oW o k d e * I0 s d w o i k e W O j l f * oW O l d f = …
  simp only [← mul_assoc (cut _ _), O1]
  --> ⊢ … = ∫ (x : ℝ), (cut s x * ∑ e ∈ range (oe k d), ow o k d e * PG (oN w d i k) (oC w d i k) (fa w d i + oT o k) (fb w d i + oU o k d e) (fk w d i - oV o k d e) x) * ∑ e ∈ range (oe l d), ow O l d e * PG (oN W d j l) (oC W d j l) (fa W d j + oT O l) (fb W d j + oU O l d e) (fk W d j - oV O l d e) x
  simp only [mul_sum _ _ (cut _ _), mul_left_comm (cut _ _)]
  --> ⊢ … = ∫ (x : ℝ), (∑ x_1 ∈ range (oe k d), ow o k d x_1 * (cut s x * PG (oN w d i k) (oC w d i k) (fa w d i + oT o k) (fb w d i + oU o k d x_1) (fk w d i - oV o k d x_1) x)) * …
  rw [integral_sum_mul_sum]
  --> ⊢ … = ∑ i_1 ∈ range (oe k d), ∑ j_1 ∈ range (oe l d), (ow o k d i_1 * ∫ (x : ℝ), cut s x * PG (oN w d i k) (oC w d i k) (fa w d i + oT o k) (fb w d i + oU o k d i_1) (fk w d i - oV o k d i_1) x * PG (oN W d j l) (oC W d j l) (fa W d j + oT O l) (fb W d j + oU O l d j_1) (fk W d j - oV O l d j_1) x) * ow O l d j_1
  · sc; simp only [mul_assoc (cut _ _)]; rw [PG_int (add_pos (oT_pos ..) (oT_pos ..))]; /-> a✝¹ : x✝¹ ∈ range (oe k d);  a✝ : x✝ ∈ range (oe l d)  ⊢ oW o k d x✝¹ * I0 s d w o i k x✝¹ W O j l x✝ * oW O l d x✝ = ow o k d x✝¹ * GI s (oN w d i k) (oC w d i k) (oN W d j l) (oC W d j l) (fa w d i + oT o k + (fa W d j + oT O l)) (fb w d i + oU o k d x✝¹ + (fb W d j + oU O l d x✝)) (fk w d i - oV o k d x✝¹ + (fk W d j - oV O l d x✝)) * ow O l d x✝ -/ rfl
  --> ⊢ ∀ i_1 ∈ range (oe k d), ∀ j_1 ∈ range (oe l d), Integrable (fun x => cut s x * PG (oN w d i k) (oC w d i k) (fa w d i + oT o k) (fb w d i + oU o k d i_1) (fk w d i - oV o k d i_1) x * PG (oN W d j l) (oC W d j l) (fa W d j + oT O l) (fb W d j + oU O l d j_1) (fk W d j - oV O l d j_1) x) volume
  · intros; /-> a✝¹ : i✝ ∈ range (oe k d);  a✝ : j✝ ∈ range (oe l d)  ⊢ Integrable (fun x => cut s x * PG (oN w d i k) (oC w d i k) (fa w d i + oT o k) (fb w d i + oU o k d i✝) (fk w d i - oV o k d i✝) x * PG (oN W d j l) (oC W d j l) (fa W d j + oT O l) (fb W d j + oU O l d j✝) (fk W d j - oV O l d j✝) x) volume -/ exact (((PG_trial (oT_pos ..) ..).rapid.slow_mul (cut_slow s)).mul_slow (PG_trial (oT_pos ..) ..).slow).integrable
def osep (w o g a k : ℕ) (x : Space) := ∏ d : Fin 3, O1 w o d (px w d g a) k (x d)
@[fun_prop] theorem osep_t (w o g a k) : Trial (osep w o g a k) := sep_trial fun _ => O1_t ..
def opr (w o g a : ℕ) (x : Space) := ∑ k ∈ range (ok o), 1*osep w o g a k x
@[fun_prop] theorem opr_t (w o g a) : Trial (opr w o g a) := by unfold opr; /-> ⊢ Trial fun x => ∑ k ∈ range (ok o), 1 * osep w o g a k x -/ fun_prop
def oo (w o : ℕ) (C : ℕ → ℕ → ℝ) (r : ℕ) (x : Space) := ∑ a ∈ range (ol w r), C r a*opr w o (og w r) a x
@[fun_prop] theorem oo_t (w o C r) : Trial (oo w o C r) := by unfold oo; /-> ⊢ Trial fun x => ∑ a ∈ range (ol w r), C r a * opr w o (og w r) a x -/ fun_prop
def ip (s : ℕ) (f g : Space → ℝ) := ∫ x, ct s x*(f x*g x)
theorem ip_comm (s f g) : ip s f g = ip s g f := by simp only [ip, mul_comm]
theorem ip_sum {f g : ℕ → Space → ℝ} (hf : ∀ i, Trial (f i)) (hg : ∀ i, Trial (g i)) (s n N) (c C : ℕ → ℝ) :
    ip s (fun x => ∑ i ∈ range (n), c i*f i x) (fun x => ∑ i ∈ range (N), C i*g i x) = ∑ i ∈ range (n), ∑ j ∈ range (N), c i*ip s (f i) (g j)*C j := by
  simp only [ip, ← mul_assoc (ct _ _)]
  --> ⊢ ∫ (x : Space), (ct s x * ∑ i ∈ range n, c i * f i x) * ∑ i ∈ range N, C i * g i x = ∑ x ∈ range n, ∑ x_1 ∈ range N, (c x * ∫ (x_2 : Space), ct s x_2 * f x x_2 * g x_1 x_2) * C x_1
  simp only [mul_sum _ _ (ct _ _), mul_left_comm (ct _ _)]
  --> ⊢ ∫ (x : Space), (∑ x_1 ∈ range n, c x_1 * (ct s x * f x_1 x)) * ∑ i ∈ range N, C i * g i x = …
  exact integral_sum_mul_sum _ _ _ _ (by intros; /-> a✝¹ : i✝ ∈ range n;  a✝ : j✝ ∈ range N  ⊢ Integrable (fun x => ct s x * f i✝ x * g j✝ x) volume -/ fun_prop)
theorem ip_opr (s w o g a W O G b) : ip s (opr w o g a) (opr W O G b) = ∑ k ∈ range (ok o), ∑ l ∈ range (ok O), I1 s 0 w o (px w 0 g a) k W O (px W 0 G b) l*I1 0 1 w o (px w 1 g a) k W O (px W 1 G b) l*I1 0 2 w o (px w 2 g a) k W O (px W 2 G b) l := by
  unfold opr; rw [ip_sum (osep_t _ _ _ _) (osep_t _ _ _ _)]
  --> ⊢ ∑ i ∈ range (ok o), ∑ j ∈ range (ok O), 1 * ip s (osep w o g a i) (osep W O G b j) * 1 = …
  refine sum_congr rfl fun k _ => sum_congr rfl fun l _ => ?_
  --> k : ℕ;  x✝¹ : k ∈ range (ok o);  l : ℕ;  x✝ : l ∈ range (ok O)
  --> ⊢ 1 * ip s (osep w o g a k) (osep W O G b l) * 1 = …
  have := sep_int fun d x => cut (if d=0 then s else 0) x*(O1 w o d (px w d g a) k x*O1 W O d (px W d G b) l x)
  --> this : ∫ (x : Space), ∏ k_1, cut (if k_1 = 0 then s else 0) (x.ofLp k_1) * (O1 w o (↑k_1) (px w (↑k_1) g a) k (x.ofLp k_1) * O1 W O (↑k_1) (px W (↑k_1) G b) l (x.ofLp k_1)) = ∏ k_1, ∫ (x : ℝ), cut (if k_1 = 0 then s else 0) x * (O1 w o (↑k_1) (px w (↑k_1) g a) k x * O1 W O (↑k_1) (px W (↑k_1) G b) l x)
  simp [Fin.prod_univ_three] at this
  simp only [I1_eq, cut0, one_mul, mul_one, ← this, ip]
  --> ⊢ ∫ (x : Space), ct s x * (osep w o g a k x * osep W O G b l x) = ∫ (x : Space), cut s (x.ofLp 0) * (O1 w o 0 (px w 0 g a) k (x.ofLp 0) * O1 W O 0 (px W 0 G b) l (x.ofLp 0)) * (O1 w o 1 (px w 1 g a) k (x.ofLp 1) * O1 W O 1 (px W 1 G b) l (x.ofLp 1)) * (O1 w o 2 (px w 2 g a) k (x.ofLp 2) * O1 W O 2 (px W 2 G b) l (x.ofLp 2))
  ic x; simp [osep, ct, Fin.prod_univ_three]; /-> x : Space  ⊢ cut s (x.ofLp 0) * (O1 w o 0 (px w 0 g a) k (x.ofLp 0) * O1 w o 1 (px w 1 g a) k (x.ofLp 1) * O1 w o 2 (px w 2 g a) k (x.ofLp 2) * (O1 W O 0 (px W 0 G b) l (x.ofLp 0) * O1 W O 1 (px W 1 G b) l (x.ofLp 1) * O1 W O 2 (px W 2 G b) l (x.ofLp 2))) = … -/ ring
theorem ip_zero {g G} (h : g≠G) (hg : g<4) (hG : G<4) (s w o a W O b) : ip s (opr w o g a) (opr W O G b) = 0 := by
  have : px w 0 g a%2 ≠ px W 0 G b%2 ∨ px w 1 g a%2 ≠ px W 1 G b%2 := by simp [px]; /-> ⊢ ¬g % 2 = G % 2 ∨ ¬g / 2 % 2 = G / 2 % 2 -/ omega
  rw [ip_opr]; /-> ⊢ ∑ k ∈ range (ok o), ∑ l ∈ range (ok O), I1 s 0 w o (px w 0 g a) k W O (px W 0 G b) l * I1 0 1 w o (px w 1 g a) k W O (px W 1 G b) l * I1 0 2 w o (px w 2 g a) k W O (px W 2 G b) l = 0 -/ rcases this with h | h <;> simp [I1,h]
def Is1 (s d w o W O : ℕ) (t : ℕ → ℕ → ℕ → ℕ → ℝ) := ∀ i j k l, t i j k l = if w=W ∧ o=O ∧ i < j then (if w=W ∧ o=O ∧ j < i then 0 else I1 s d w o j l W O i k) else if w=W ∧ o=O ∧ i < j then 0 else I1 s d w o i k W O j l
theorem Is1.eq {s d w o W O t} (h : Is1 s d w o W O t) (i j k l) : t i j k l = I1 s d w o i k W O j l := by
  rw [h]; split_ifs with a
  --> a : w = W ∧ o = O ∧ i < j;  h✝ : w = W ∧ o = O ∧ j < i  ⊢ 0 = I1 s d w o i k W O j l
  · omega
  --> a : w = W ∧ o = O ∧ i < j;  h✝ : ¬(w = W ∧ o = O ∧ j < i)
  --> ⊢ I1 s d w o j l W O i k = I1 s d w o i k W O j l
  · simp only [a.1, a.2.1, I1_eq, mul_comm]
  --> a : ¬(w = W ∧ o = O ∧ i < j)  ⊢ I1 s d w o i k W O j l = I1 s d w o i k W O j l
  · rfl
theorem pm_eq (s w o W O x y z) (hx : Is1 s 0 w o W O x) (hy : Is1 0 1 w o W O y) (hz : Is1 0 2 w o W O z) (v : ℕ → ℕ → ℕ → ℝ)
    (hv : ∀ g a b, v g a b = ∑ k ∈ range (ok o), ∑ l ∈ range (ok O), x (px w 0 g a) (px W 0 g b) k l*y (px w 1 g a) (px W 1 g b) k l*z (px w 2 g a) (px W 2 g b) k l)
    (p : ℕ → ℕ → ℕ → ℝ) (hp : ∀ g a b, p g a b = if a < bn w g ∧ b < bn W g then if w=W ∧ o=O ∧ a < b then 0 else v g a b else 0) (g a b) (ha : a < bn w g) (hb : b < bn W g) :
    (if w=W ∧ o=O ∧ a < b then p g b a else p g a b) = ip s (opr w o g a) (opr W O g b) := by
  simp only [hx.eq, hy.eq, hz.eq, ← ip_opr] at hv
  --> hv : ∀ (g a b : ℕ), v g a b = ip s (opr w o g a) (opr W O g b)
  split_ifs with h
  --> h : w = W ∧ o = O ∧ a < b  ⊢ p g b a = ip s (opr w o g a) (opr W O g b)
  · obtain ⟨rfl,rfl,h⟩ := h; /-> hb : b < bn w g;  h : a < b;  hx : Is1 s 0 w o w o x;  hy : Is1 0 1 w o w o y;  hz : Is1 0 2 w o w o z;  hp : ∀ (g a b : ℕ), p g a b = if a < bn w g ∧ b < bn w g then if w = w ∧ o = o ∧ a < b then 0 else v g a b else 0;  hv : ∀ (g a b : ℕ), v g a b = ip s (opr w o g a) (opr w o g b)  ⊢ p g b a = ip s (opr w o g a) (opr w o g b) -/ rw [hp, if_pos ⟨hb,ha⟩, if_neg (by omega), hv, ip_comm]
  --> h : ¬(w = W ∧ o = O ∧ a < b)  ⊢ p g a b = ip s (opr w o g a) (opr W O g b)
  · rw [hp, if_pos ⟨ha,hb⟩, if_neg h, hv]
theorem om_zero {w W p r} (h : og w p≠og W r) (s o O c C) : ip s (oo w o c p) (oo W O C r) = 0 := by
  unfold oo; rw [ip_sum (opr_t _ _ _) (opr_t _ _ _)]; /-> ⊢ ∑ i ∈ range (ol w p), ∑ j ∈ range (ol W r), c p i * ip s (opr w o (og w p) i) (opr W O (og W r) j) * C r j = 0 -/ simp [ip_zero h (og_lt ..) (og_lt ..)]
theorem om_eq {s w o W O} {q : ℕ → ℕ → ℕ → ℝ} (h : ∀ g a b, a < bn w g → b < bn W g → q g a b = ip s (opr w o g a) (opr W O g b)) (c C : ℕ → ℕ → ℝ) (p r) :
    (if og w p=og W r then ∑ a ∈ range (ol w p), c p a*∑ b ∈ range (ol W r), q (og W r) a b*C r b else 0) = ip s (oo w o c p) (oo W O C r) := by
  split_ifs with e
  --> e : og w p = og W r
  --> ⊢ ∑ a ∈ range (ol w p), c p a * ∑ b ∈ range (ol W r), q (og W r) a b * C r b = ip s (oo w o c p) (oo W O C r)
  · unfold oo; rw [ip_sum (opr_t _ _ _) (opr_t _ _ _)]; simp only [mul_sum]
    --> ⊢ ∑ x ∈ range (ol w p), ∑ i ∈ range (ol W r), c p x * (q (og W r) x i * C r i) = ∑ i ∈ range (ol w p), ∑ j ∈ range (ol W r), c p i * ip s (opr w o (og w p) i) (opr W O (og W r) j) * C r j
    refine sum_congr rfl fun a ha => sum_congr rfl fun b hb => ?_
    --> a : ℕ;  ha : a ∈ range (ol w p);  b : ℕ;  hb : b ∈ range (ol W r)
    --> ⊢ c p a * (q (og W r) a b * C r b) = c p a * ip s (opr w o (og w p) a) (opr W O (og W r) b) * C r b
    simp only [mem_range, ol, lt_min_iff, e] at ha hb
    --> ha : a < old w p ∧ a < bn w (og W r);  hb : b < old W r ∧ b < bn W (og W r)
    rw [h _ _ _ ha.2 hb.2, e, mul_assoc]
  --> e : ¬og w p = og W r  ⊢ 0 = ip s (oo w o c p) (oo W O C r)
  · rw [om_zero e]
theorem opr0 (w g a) : opr w 0 g a = pr w g a := by
  ext x; /-> x : Space  ⊢ opr w 0 g a x = pr w g a x -/ simp [opr, ok, osep, pr, O1_eq, oe, ow, os, ot]
theorem oo0 (w C r) : oo w 0 C r = orb w C r := by ext x; /-> x : Space  ⊢ oo w 0 C r x = orb w C r x -/ simp only [oo, orb, opr0]
def pot (o : ℕ) (x : Space) := os o-oA o*KS (oq o) (x-cA)-oB o*KS (oq o) (x-cB)
@[fun_prop] theorem pot_s (o) : Slow (pot o) := by unfold pot; /-> ⊢ Slow fun x => os o - oA o * KS (oq o) (x - cA) - oB o * KS (oq o) (x - cB) -/ fun_prop
theorem sep_pd {f g : Fin 3 → ℝ → ℝ} (h : ∀ j x, HasDerivAt (f j) (g j x) x) (k : Fin 3) :
    pd (unit k) (fun x : Space => ∏ j, f j (x j)) = fun x => ∏ j, (if j=k then g j else f j) (x j) := by
  ext x
  --> x : Space
  --> ⊢ pd (unit k) (fun x => ∏ j, f j (x.ofLp j)) x = ∏ j, (if j = k then g j else f j) (x.ofLp j)
  have D j : Differentiable ℝ (f j) := fun x => (h j x).differentiableAt
  have E j : pd (unit k) (fun x : Space => f j (x j)) x = g j (x j)*pd (unit k) (fun x : Space => x j) x := pd_comp (h j _) (by fun_prop)
  simp only [Fin.prod_univ_three]
  --> ⊢ pd (unit k) (fun x => f 0 (x.ofLp 0) * f 1 (x.ofLp 1) * f 2 (x.ofLp 2)) x = (if 0 = k then g 0 else f 0) (x.ofLp 0) * (if 1 = k then g 1 else f 1) (x.ofLp 1) * (if 2 = k then g 2 else f 2) (x.ofLp 2)
  simp (disch := fun_prop) only [pd_mul, E, pd_coord]
  --> ⊢ ((g 0 (x.ofLp 0) * if 0 = k then 1 else 0) * f 1 (x.ofLp 1) + f 0 (x.ofLp 0) * (g 1 (x.ofLp 1) * if 1 = k then 1 else 0)) * f 2 (x.ofLp 2) + f 0 (x.ofLp 0) * f 1 (x.ofLp 1) * (g 2 (x.ofLp 2) * if 2 = k then 1 else 0) = …
  fin_cases k <;> simp
theorem opr_eq {o} (h : o≠0) (w g a x) : -lap (pr w g a) x/2+pot o x*pr w g a x = opr w o g a x := by
  have E (k : Fin 3) := sep_pd (f := fun j => if j=k then F2 w j (px w j g a) else F1 w j (px w j g a)) (g := fun j => if j=k then F3 w j (px w j g a) else F2 w j (px w j g a)) (fun j x => by split_ifs; exacts [F2_d .., F1_d ..]) k
  --> E : ∀ (k : Fin 3), (pd (unit k) fun x => ∏ j, (if j = k then F2 w (↑j) (px w (↑j) g a) else F1 w (↑j) (px w (↑j) g a)) (x.ofLp j)) = fun x => ∏ j, (if j = k then if j = k then F3 w (↑j) (px w (↑j) g a) else F2 w (↑j) (px w (↑j) g a) else if j = k then F2 w (↑j) (px w (↑j) g a) else F1 w (↑j) (px w (↑j) g a)) (x.ofLp j)
  have V : ∑ k ∈ range (kn (oq o)+1), 1*osep w o g a (4+k) x = -(oA o*pr w g a x)*KS (oq o) (x-cA)-oB o*pr w g a x*KS (oq o) (x-cB) := by
    simp only [KS_eq, mul_sum, ← sum_sub_distrib]; refine sum_congr rfl fun k _ => ?_
    --> k : ℕ;  x✝ : k ∈ range (kn (oq o) + 1)
    --> ⊢ 1 * osep w o g a (4 + k) x = -(oA o * pr w g a x) * (kw (oq o) k * ∏ x_1, Real.exp (-kt (oq o) k * (x - cA).ofLp x_1 ^ 2)) - oB o * pr w g a x * (kw (oq o) k * ∏ x_1, Real.exp (-kt (oq o) k * (x - cB).ofLp x_1 ^ 2))
    simp [osep, pr, Fin.prod_univ_three, O1_eq, oe, ow, ot, oc, cA, cB, sum_range_succ, show 4+k≠1 by omega, show 4+k≠2 by omega, show 4+k≠3 by omega]; ring
  rw [opr, ok, if_neg h, sum_range_add, V, pot, lap]; unfold pr
  --> ⊢ (-∑ k, pd (unit k) (pd (unit k) fun x => ∏ d, F1 w (↑d) (px w (↑d) g a) (x.ofLp d)) x) / 2 + (os o - oA o * KS (oq o) (x - cA) - oB o * KS (oq o) (x - cB)) * ∏ d, F1 w (↑d) (px w (↑d) g a) (x.ofLp d) = ∑ x_1 ∈ range 4, 1 * osep w o g a x_1 x + (-(oA o * ∏ d, F1 w (↑d) (px w (↑d) g a) (x.ofLp d)) * KS (oq o) (x - cA) - (oB o * ∏ d, F1 w (↑d) (px w (↑d) g a) (x.ofLp d)) * KS (oq o) (x - cB))
  simp only [sep_pd (fun (j : Fin 3) x => F1_d w j (px w j g a) x), E]
  simp [osep, Fin.prod_univ_three, Fin.sum_univ_three, O1_eq, oe, ow, ot, sum_range_succ]; ring
theorem green_orb {o} (h : o≠0) (w C r) {ψ} (hψ : Trial ψ) : form₁ (pot o) (orb w C r) ψ = ∫ x, oo w o C r x*ψ x := by
  have E g a : form₁ (pot o) (pr w g a) ψ = ∫ x, opr w o g a x*ψ x :=
    green₁ [] (pot_s o).weight (pr_t ..) hψ (by fun_prop) (fun x _ => by unfold pr F1 PG ex; simp only [Fin.prod_univ_three]; fun_prop) fun x _ => opr_eq h ..
  have := form₁_sum_sum (pot_s o).weight (range (ol w r)) (range 1) (C r) (fun _ => 1) (fun a _ => pr_t w (og w r) a) (fun _ _ => hψ)
  --> this : (form₁ (pot o) (fun x => ∑ i ∈ range (ol w r), C r i * pr w (og w r) i x) fun x => ∑ j ∈ range 1, 1 * ψ x) = ∑ i ∈ range (ol w r), ∑ j ∈ range 1, C r i * form₁ (pot o) (pr w (og w r) i) ψ * 1
  simp only [sum_range_one, one_mul, mul_one, E] at this
  --> this : (form₁ (pot o) … fun x => ψ x) = ∑ x ∈ range (ol w r), C r x * ∫ (x_1 : Space), opr w o (og w r) x x_1 * ψ x_1
  refine this.trans ?_
  --> ⊢ ∑ x ∈ range (ol w r), C r x * ∫ (x_1 : Space), opr w o (og w r) x x_1 * ψ x_1 = ∫ (x : Space), oo w o C r x * ψ x
  simp only [oo, sum_mul, mul_assoc]; /-> ⊢ … = ∫ (x : Space), ∑ x_1 ∈ range (ol w r), C r x_1 * (opr w o (og w r) x_1 x * ψ x) -/ isplit
def tru (f : Space → ℝ) (x : Space) := ct 1 x*f x
def Ins (f : Space → ℝ) := ∀ x, ¬ |x 0|<1.1 → f x=0
theorem Ins.mul {f} (h : Ins f) (x) : ct 1 x*f x = f x := by
  by_cases k : |x 0|<1.1 <;> simp [ct, cut, k, h x]
theorem tru_ins (f) : Ins (tru f) := fun x h => by simp [tru, ct, cut, h]
theorem tru_pr {w} (h : w≠0) (g a) : Trial (tru (pr w g a)) := by
  have T := sep_trial fun d => F0_t w d (px w d g a)
  --> T : Trial fun x => ∏ d, F0 w (↑d) (px w (↑d) g a) (x.ofLp d)
  have U : Tempered fun x : Space => max 0 (1.21-x 0^2) := by fun_prop
  have : ∀ f g : Space → ℝ, Trial f → Tempered g → Trial fun x => f x*g x := by intros; /-> f✝ g✝ : Space → ℝ;  a✝¹ : Trial f✝;  a✝ : Tempered g✝  ⊢ Trial fun x => f✝ x * g✝ x -/ fun_prop
  convert this _ _ T U using 1; ext x
  --> x : Space
  --> ⊢ tru (pr w g a) x = (∏ d, F0 w (↑d) (px w (↑d) g a) (x.ofLp d)) * max 0 (1.21 - x.ofLp 0 ^ 2)
  have := sq_abs (x 0); have := abs_nonneg (x 0)
  --> this✝ : |x.ofLp 0| ^ 2 = x.ofLp 0 ^ 2;  this : 0 ≤ |x.ofLp 0|
  by_cases k : |x 0|<1.1
  --> k : |x.ofLp 0| < 1.1
  · rw [max_eq_right (by nlinarith)]; simp [tru, ct, cut, k, pr, Fin.prod_univ_three, F1_eq, h]; /-> ⊢ (1.21 - x.ofLp 0 ^ 2) * F0 w 0 (px w 0 g a) (x.ofLp 0) * F0 w 1 (px w 1 g a) (x.ofLp 1) * F0 w 2 (px w 2 g a) (x.ofLp 2) = F0 w 0 (px w 0 g a) (x.ofLp 0) * F0 w 1 (px w 1 g a) (x.ofLp 1) * F0 w 2 (px w 2 g a) (x.ofLp 2) * (1.21 - x.ofLp 0 ^ 2) -/ ring
  --> k : ¬|x.ofLp 0| < 1.1
  · rw [max_eq_left (by nlinarith), tru_ins _ x k, mul_zero]
theorem tru_eq (w C r) : tru (orb w C r) = fun x => ∑ a ∈ range (ol w r), C r a*tru (pr w (og w r) a) x := by
  ext x; /-> x : Space  ⊢ tru (orb w C r) x = ∑ a ∈ range (ol w r), C r a * tru (pr w (og w r) a) x -/ simp only [tru, orb, mul_sum, mul_left_comm]
theorem tru_orb {w} (h : w≠0) (C r) : Trial (tru (orb w C r)) := by
  rw [tru_eq]; /-> ⊢ Trial fun x => ∑ a ∈ range (ol w r), C r a * tru (pr w (og w r) a) x -/ exact Trial.sum _ fun _ _ => (tru_pr h ..).const_mul _
theorem ae_coord (c : ℝ) : ∀ᵐ x : Space, x 0≠c :=
  (PiLp.volume_preserving_ofLp (Fin 3)).quasiMeasurePreserving.ae (Measure.ae_eval_ne (fun _ : Fin 3 => (volume : Measure ℝ)) 0 c)
theorem green_tru {o} (h : o≠0) (w C r) {ψ} (hψ : Trial ψ) (I : Ins ψ) : form₁ (pot o) (tru (orb w C r)) ψ = ∫ x, oo w o C r x*ψ x := by
  rw [← green_orb h w C r hψ]; apply integral_congr_ae
  --> ⊢ (fun a => ∑ k, pd (unit k) (tru (orb w C r)) a * pd (unit k) ψ a / 2 + pot o a * (tru (orb w C r) a * ψ a)) =ᵐ[volume] fun a => ∑ k, pd (unit k) (orb w C r) a * pd (unit k) ψ a / 2 + pot o a * (orb w C r a * ψ a)
  filter_upwards [ae_coord 1.1, ae_coord (-1.1)] with x a b
  --> x : Space;  a : x.ofLp 0 ≠ 1.1;  b : x.ofLp 0 ≠ -1.1
  --> ⊢ ∑ k, pd (unit k) (tru (orb w C r)) x * pd (unit k) ψ x / 2 + pot o x * (tru (orb w C r) x * ψ x) = ∑ k, pd (unit k) (orb w C r) x * pd (unit k) ψ x / 2 + pot o x * (orb w C r x * ψ x)
  have c : Continuous fun x : Space => |x 0| := by fun_prop
  rcases lt_trichotomy |x 0| 1.1 with k | k | k
  --> k : |x.ofLp 0| < 1.1
  · have : tru (orb w C r) =ᶠ[nhds x] orb w C r := by
      filter_upwards [(isOpen_lt c continuous_const).mem_nhds k] with y (hy : _<_)
      --> y : Space;  hy : |y.ofLp 0| < 1.1  ⊢ tru (orb w C r) y = orb w C r y
      simp [tru, ct, cut, hy]
    simp only [pd, this.fderiv_eq, this.eq_of_nhds]
  --> k : |x.ofLp 0| = 1.1
  · rw [abs_eq (by norm_num)] at k; /-> k : x.ofLp 0 = 1.1 ∨ x.ofLp 0 = -1.1 -/ tauto
  --> k : 1.1 < |x.ofLp 0|
  · have : ψ =ᶠ[nhds x] fun _ => 0 := by
      filter_upwards [(isOpen_lt continuous_const c).mem_nhds k] with y (hy : _<_)
      --> y : Space;  hy : 1.1 < |y.ofLp 0|  ⊢ ψ y = 0
      exact I y hy.not_gt
    --> this : ψ =ᶠ[nhds x] fun x => 0
    simp [pd, this.fderiv_eq, this.eq_of_nhds]
theorem ip_tru (f g) : ∫ x, tru f x*tru g x = ip 1 f g := by
  unfold ip tru; ic x; /-> x : Space  ⊢ ct 1 x * f x * (ct 1 x * g x) = ct 1 x * (f x * g x) -/ linear_combination f x*g x*ct_ct 1 x
theorem ip_tru' (f g : Space → ℝ) : ∫ x, f x*tru g x = ip 1 f g := by
  unfold ip tru; ic x; /-> x : Space  ⊢ f x * (ct 1 x * g x) = ct 1 x * (f x * g x) -/ ring
end CN
end
end

-- Module Eri
section
noncomputable section
namespace CN
open QM Numerics Finset
theorem tx_row (u) : tx (trow u) (tcol u) = u := by
  have := trow_spec u; rw [tri_succ] at this
  --> this : tri (trow u) ≤ u ∧ u < tri (trow u) + trow u + 1
  rw [tx, max_eq_left (by unfold tcol; omega), tcol]; /-> ⊢ tri (trow u) + min (trow u) (u - tri (trow u)) = u -/ omega
def PP (w d u) := PG (pn w d u) (pc w d u) (pa w d u) (pb w d u) (pk w d u)
theorem pa_pos (w d u) : 0 < pa w d u := add_pos (fa_pos ..) (fa_pos ..)
@[fun_prop] theorem PP_t (w d u) : Trial (PP w d u) := PG_trial (pa_pos ..) ..
theorem PP_eq (w d i j x) : PP w d (tx i j) x = F1 w d i x*F1 w d j x := by
  rw [← maxmin (fun i j => F1 w d i x*F1 w d j x) (fun _ _ => mul_comm ..), ← trow_tx, ← tcol_tx]
  --> ⊢ PP w d (tx i j) x = F1 w d (trow (tx i j)) x * F1 w d (tcol (tx i j)) x
  generalize tx i j = u
  --> u : ℕ  ⊢ PP w d u x = F1 w d (trow u) x * F1 w d (tcol u) x
  unfold PP pc; simp only [PG_sum]
  --> ⊢ ∑ x_1 ∈ range (nc w d (trow u)), co1 w d (trow u) x_1 * ∑ m ∈ range (nc w d (tcol u)), co1 w d (tcol u) m * PG (pn w d u) (dl (x_1 + m)) (pa w d u) (pb w d u) (pk w d u) x = …
  conv_rhs => simp only [F1, PG]; simp only [sum_mul]; simp only [mul_sum]
  --> ⊢ … = ∑ x_1 ∈ range (nc w d (trow u)), ∑ i ∈ range (nc w d (tcol u)), co1 w d (trow u) x_1 * x ^ x_1 * ex (fa w d (trow u)) (fb w d (trow u)) (fk w d (trow u)) x * (co1 w d (tcol u) i * x ^ i * ex (fa w d (tcol u)) (fb w d (tcol u)) (fk w d (tcol u)) x)
  simp only [mul_sum]
  --> ⊢ ∑ x_1 ∈ range (nc w d (trow u)), ∑ i ∈ range (nc w d (tcol u)), co1 w d (trow u) x_1 * (co1 w d (tcol u) i * PG (pn w d u) (dl (x_1 + i)) (pa w d u) (pb w d u) (pk w d u) x) = …
  refine sum_congr rfl fun m hm => sum_congr rfl fun n hn => ?_
  --> m : ℕ;  hm : m ∈ range (nc w d (trow u));  n : ℕ;  hn : n ∈ range (nc w d (tcol u))
  --> ⊢ co1 w d (trow u) m * (co1 w d (tcol u) n * PG (pn w d u) (dl (m + n)) (pa w d u) (pb w d u) (pk w d u) x) = co1 w d (trow u) m * x ^ m * … * (co1 w d (tcol u) n * x ^ n * …)
  rw [mem_range] at hm hn
  --> hm : m < nc w d (trow u);  hn : n < nc w d (tcol u)
  rw [PG, dl_sum (by unfold pn; omega), pa, pb, pk, ← ex_mul]; /-> ⊢ co1 w d (trow u) m * (co1 w d (tcol u) n * (x ^ (m + n) * (… * …))) = co1 w d (trow u) m * x ^ m * ex (fa w d (trow u)) (fb w d (trow u)) (fk w d (trow u)) x * (co1 w d (tcol u) n * x ^ n * ex (fa w d (tcol u)) (fb w d (tcol u)) (fk w d (tcol u)) x) -/ ring
def VV (w d u : ℕ) (t : ℝ) := PG (pn w d u) (fun m => if m < pn w d u then vc w d u t m else 0) (pa w d u*(t/(pa w d u+t))) (pb w d u*(t/(pa w d u+t))) 0
theorem conv_eq (w d u) {t} (h : 0 ≤ t) (x) : ∫ y, PP w d u y*Real.exp (-t*(x-y)^2) = VV w d u t x := by
  have A : 0 < pa w d u+t := by linarith [pa_pos w d u]
  have T := ex_trial A (pb w d u) (pk w d u)
  --> T : Trial (ex (pa w d u + t) (pb w d u) (pk w d u))
  rw [← integral_add_left_eq_self _ (t/(pa w d u+t)*x)]
  --> ⊢ ∫ (x_1 : ℝ), PP w d u (t / (pa w d u + t) * x + x_1) * Real.exp (-t * (x - (t / (pa w d u + t) * x + x_1)) ^ 2) ∂volume = VV w d u t x
  trans ∫ y, ∑ l ∈ range (pn w d u), ∑ m ∈ range (pn w d u), (pc w d u l*(t/(pa w d u+t)*x)^m*l.choose m*ex (pa w d u*(t/(pa w d u+t))) (pb w d u*(t/(pa w d u+t))) 0 x)*(cut 0 y*(y^(l-m)*ex (pa w d u+t) (pb w d u) (pk w d u) y))
  --> ⊢ … = ∫ (y : ℝ), ∑ l ∈ range (pn w d u), ∑ m ∈ range (pn w d u), pc w d u l * (t / (pa w d u + t) * x) ^ m * ↑(l.choose m) * ex (pa w d u * (t / (pa w d u + t))) (pb w d u * (t / (pa w d u + t))) 0 x * (cut 0 y * (y ^ (l - m) * ex (pa w d u + t) (pb w d u) (pk w d u) y))
  · ic y
    --> y : ℝ
    --> ⊢ PP w d u (t / (pa w d u + t) * x + y) * Real.exp (-t * (x - (t / (pa w d u + t) * x + y)) ^ 2) = …
    have : ex (pa w d u) (pb w d u) (pk w d u) (t/(pa w d u+t)*x+y)*Real.exp (-t*(x-(t/(pa w d u+t)*x+y))^2) = ex (pa w d u*(t/(pa w d u+t))) (pb w d u*(t/(pa w d u+t))) 0 x*ex (pa w d u+t) (pb w d u) (pk w d u) y := by
      simp only [ex, ← Real.exp_add]; congr 1; field_simp; /-> ⊢ (t * x + (pa w d u + t) * y) * (-(pa w d u * (t * x + (pa w d u + t) * y)) + (pa w d u + t) * pb w d u) + (pa w d u + t) ^ 2 * pk w d u + -(t * ((pa w d u + t) * x - (t * x + (pa w d u + t) * y)) ^ 2) = (pa w d u + t) * (t * x * (-(pa w d u * x) + pb w d u) + (pa w d u + t) * 0 + (pa w d u + t) * (y * (-((pa w d u + t) * y) + pb w d u) + pk w d u)) -/ ring
    rw [PP, PG, mul_assoc, this, sum_mul]; refine sum_congr rfl fun l hl => ?_
    --> l : ℕ;  hl : l ∈ range (pn w d u)
    --> ⊢ pc w d u l * (t / (pa w d u + t) * x + y) ^ l * (… * …) = ∑ m ∈ range (pn w d u), pc w d u l * (t / (pa w d u + t) * x) ^ m * ↑(l.choose m) * ex (pa w d u * (t / (pa w d u + t))) (pb w d u * (t / (pa w d u + t))) 0 x * (cut 0 y * (y ^ (l - m) * ex (pa w d u + t) (pb w d u) (pk w d u) y))
    rw [add_pow, sum_subset (range_mono (mem_range.1 hl)) (fun m _ hm => by simp [Nat.choose_eq_zero_of_lt (show l < m by simpa using hm)]), mul_sum, sum_mul]
    --> ⊢ ∑ i ∈ range (pn w d u), pc w d u l * ((t / (pa w d u + t) * x) ^ i * y ^ (l - i) * ↑(l.choose i)) * … = …
    sc; rw [cut0]; /-> a✝ : x✝ ∈ range (pn w d u)  ⊢ pc w d u l * ((t / (pa w d u + t) * x) ^ x✝ * y ^ (l - x✝) * ↑(l.choose x✝)) * … = pc w d u l * (t / (pa w d u + t) * x) ^ x✝ * ↑(l.choose x✝) * … * (1 * (y ^ (l - x✝) * …)) -/ ring
  --> ⊢ ∫ (y : ℝ), ∑ l ∈ range (pn w d u), ∑ m ∈ range (pn w d u), pc w d u l * (t / (pa w d u + t) * x) ^ m * ↑(l.choose m) * ex (pa w d u * (t / (pa w d u + t))) (pb w d u * (t / (pa w d u + t))) 0 x * (cut 0 y * (y ^ (l - m) * ex (pa w d u + t) (pb w d u) (pk w d u) y)) = VV w d u t x
  isplit; simp only [moment A]
  --> ⊢ ∑ x_1 ∈ range (pn w d u), ∑ x_2 ∈ range (pn w d u), pc w d u x_1 * (t / (pa w d u + t) * x) ^ x_2 * ↑(x_1.choose x_2) * … * (gz (pa w d u + t) (pb w d u) (pk w d u) * gm 0 (x_1 - x_2) (pa w d u + t) (pb w d u)) = VV w d u t x
  rw [sum_comm, VV, PG, sum_mul]; refine sum_congr rfl fun m hm => ?_
  --> m : ℕ;  hm : m ∈ range (pn w d u)
  --> ⊢ ∑ x_1 ∈ range (pn w d u), pc w d u x_1 * (t / (pa w d u + t) * x) ^ m * ↑(x_1.choose m) * … * (… * gm 0 (x_1 - m) (pa w d u + t) (pb w d u)) = (if m < pn w d u then vc w d u t m else 0) * x ^ m * ex (pa w d u * (t / (pa w d u + t))) (pb w d u * (t / (pa w d u + t))) 0 x
  simp only [if_pos (mem_range.1 hm), vc, gm, g0, gE, if_true, mul_sum, sum_mul, mul_pow]; sc; /-> a✝ : x✝ ∈ range (pn w d u)  ⊢ pc w d u x✝ * ((t / (pa w d u + t)) ^ m * x ^ m) * ↑(x✝.choose m) * … * (… * mo (x✝ - m) 0 (pb w d u / (2 * (pa w d u + t))) (1 / (2 * (pa w d u + t))) 0 1 0 0) = (t / (pa w d u + t)) ^ m * gz (pa w d u + t) (pb w d u) (pk w d u) * (pc w d u x✝ * (↑(x✝.choose m) * mo (x✝ - m) 0 (pb w d u / (2 * (pa w d u + t))) (1 / (2 * (pa w d u + t))) 0 1 0 0)) * x ^ m * … -/ ring
def JJ (w d : ℕ) (t : ℝ) (u v : ℕ) := ∫ x, PP w d u x*∫ y, PP w d v y*Real.exp (-t*(x-y)^2)
theorem JJ_eq (w d x y) {t} (h : 0 ≤ t) : GI 0 (pn w d x) (pc w d x) (pn w d y) (fun m => if m < pn w d y then vc w d y t m else 0) (pa w d x+pa w d y*(t/(pa w d y+t))) (pb w d x+pb w d y*(t/(pa w d y+t))) (pk w d x+0) = JJ w d t x y := by
  have := pa_pos w d x; have := pa_pos w d y
  --> this✝ : 0 < pa w d x;  this : 0 < pa w d y
  rw [← PG_int (by positivity)]; simp only [JJ, conv_eq _ _ _ h, cut0, one_mul]; /-> ⊢ ∫ (x_1 : ℝ), PG (pn w d x) (pc w d x) (pa w d x) (pb w d x) (pk w d x) x_1 * PG (pn w d y) … (pa w d y * (t / (pa w d y + t))) (pb w d y * (t / (pa w d y + t))) 0 x_1 = ∫ (x_1 : ℝ), PP w d x x_1 * VV w d y t x_1 -/ rfl
theorem g_slow {t : ℝ} (h : 0 ≤ t) : Slow fun x : ℝ => Real.exp (-t*x^2) := by
  simpa using (Tempered.gaussian (Tempered.id (E := ℝ)) h).slow
theorem JJ_comm (w d) {t} (h : 0 ≤ t) (u v) : JJ w d t u v = JJ w d t v u := by
  simp only [JJ, ← integral_const_mul]; rw [integral_integral_swap]
  --> ⊢ ∫ (y : ℝ) (x : ℝ), PP w d u x * (PP w d v y * Real.exp (-t * (x - y) ^ 2)) = ∫ (x : ℝ) (a : ℝ), PP w d v x * (PP w d u a * Real.exp (-t * (x - a) ^ 2))
  · ic x; ic y; /-> x y : ℝ  ⊢ PP w d u y * (PP w d v x * Real.exp (-t * (y - x) ^ 2)) = PP w d v x * (PP w d u y * Real.exp (-t * (x - y) ^ 2)) -/ ring_nf
  --> ⊢ Integrable (Function.uncurry fun x a => PP w d u x * (PP w d v a * Real.exp (-t * (x - a) ^ 2))) (volume.prod volume)
  simp only [Function.uncurry_def, ← mul_assoc]
  --> ⊢ Integrable (fun p => PP w d u p.1 * PP w d v p.2 * Real.exp (-t * (p.1 - p.2) ^ 2)) (volume.prod volume)
  exact ((PP_t w d u).rapid.integrable.mul_prod (PP_t w d v).rapid.integrable).mul_bdd (c := 1) (Continuous.aestronglyMeasurable (by fun_prop)) (.of_forall fun x => by simp; /-> x : ℝ × ℝ  ⊢ 0 ≤ t * (x.1 - x.2) ^ 2 -/ positivity)
theorem JJ_zero {d i j k l} (h : d<2) (o : (i+j+k+l)%2=1) (w t) : JJ w d t (tx i j) (tx k l) = 0 := by
  have : (-1:ℝ)^(i+j+k+l) = -1 := Odd.neg_one_pow (Nat.odd_iff.2 o)
  refine odd_int fun x => ?_
  --> x : ℝ
  --> ⊢ PP w d (tx i j) (-x) * ∫ (y : ℝ), PP w d (tx k l) y * Real.exp (-t * (-x - y) ^ 2) = -(PP w d (tx i j) x * ∫ (y : ℝ), PP w d (tx k l) y * Real.exp (-t * (x - y) ^ 2))
  rw [← integral_neg_eq_self, ← integral_const_mul, ← integral_const_mul, ← integral_neg]; ic y
  --> y : ℝ
  --> ⊢ PP w d (tx i j) (-x) * (PP w d (tx k l) (-y) * Real.exp (-t * (-x - -y) ^ 2)) = -(PP w d (tx i j) x * (PP w d (tx k l) y * Real.exp (-t * (x - y) ^ 2)))
  simp only [PP_eq, F1_par h, show (-x- -y)^2=(x-y)^2 by ring]
  --> ⊢ (-1) ^ i * F1 w d i x * ((-1) ^ j * F1 w d j x) * ((-1) ^ k * F1 w d k y * ((-1) ^ l * F1 w d l y) * Real.exp (-t * (x - y) ^ 2)) = -(F1 w d i x * F1 w d j x * (F1 w d k y * F1 w d l y * Real.exp (-t * (x - y) ^ 2)))
  linear_combination F1 w d i x*F1 w d j x*F1 w d k y*F1 w d l y*Real.exp (-t*(x-y)^2)*this
def EE (q : ℕ) (a b c d : Space → ℝ) := ∫ x, ∫ y, (a x*b x)*(c y*d y)*KS q (x-y)
theorem pint {f g K : Space → ℝ} (hf : Rapid f) (hg : Rapid g) (hK : Slow K) : Integrable (fun z : Space×Space => f z.1*g z.2*K (z.1-z.2)) (volume.prod volume) :=
  ((hf.tensor hg).mul_slow (hK.comp (by fun_prop))).integrable
theorem KS_comm (q x y) : KS q (x-y) = KS q (y-x) := by simp only [KS, norm_sub_rev]
theorem EE_comm {a b c d} (ha : Trial a) (hb : Trial b) (hc : Trial c) (hd : Trial d) (q) : EE q a b c d = EE q c d a b := by
  unfold EE; rw [integral_integral_swap (pint (ha.rapid.mul_slow hb.slow) (hc.rapid.mul_slow hd.slow) (KS_s q))]
  --> ⊢ ∫ (y : Space) (x : Space), a x * b x * (c y * d y) * KS q (x - y) = ∫ (x : Space) (y : Space), c x * d x * (a y * b y) * KS q (x - y)
  ic x; ic y; rw [KS_comm]; /-> x y : Space  ⊢ a y * b y * (c x * d x) * KS q (x - y) = c x * d x * (a y * b y) * KS q (x - y) -/ ring
def pq (w c : ℕ) := pr w (c%4) (c/4)
def EP (w a b c d : ℕ) := EE (w+2) (pq w a) (pq w b) (pq w c) (pq w d)
theorem EE_pr (q w a b c d) : EE q (pq w a) (pq w b) (pq w c) (pq w d) = ∑ k ∈ range (kn q+1), kw q k*JJ w 0 (kt q k) (pu w 0 a b) (pu w 0 c d)*JJ w 1 (kt q k) (pu w 1 a b) (pu w 1 c d)*JJ w 2 (kt q k) (pu w 2 a b) (pu w 2 c d) := by
  have e (a b x) : pq w a x*pq w b x = ∏ j : Fin 3, PP w j (pu w j a b) (x j) := by simp only [pu, PP_eq, prod_mul_distrib, pq, pr]
  have R (a b) := (sep_trial fun j => PP_t w j (pu w j a b)).rapid
  --> R : ∀ (a b : ℕ), Rapid fun x => ∏ d, PP w (↑d) (pu w (↑d) a b) (x.ofLp d)
  have I k := (pint (R a b) (R c d) (Slow.prod univ fun j _ => (g_slow (kt_nn q k)).comp (Tempered.coord .id j))).const_mul (kw q k)
  --> I : ∀ (k : ℕ), Integrable (fun x => kw q k * (((∏ d, PP w (↑d) (pu w (↑d) a b) (x.1.ofLp d)) * ∏ d_1, PP w (↑d_1) (pu w (↑d_1) c d) (x.2.ofLp d_1)) * ∏ i, Real.exp (-kt q k * (x.1 - x.2).ofLp i ^ 2))) (volume.prod volume)
  simp only [EE, e]
  --> ⊢ ∫ (x : Space) (y : Space), ((∏ x_1, PP w (↑x_1) (pu w (↑x_1) a b) (x.ofLp x_1)) * ∏ x, PP w (↑x) (pu w (↑x) c d) (y.ofLp x)) * KS q (x - y) = …
  rw [← integral_prod _ (pint (R a b) (R c d) (KS_s q))]
  --> ⊢ ∫ (z : Space × Space), ((∏ d, PP w (↑d) (pu w (↑d) a b) (z.1.ofLp d)) * ∏ d_1, PP w (↑d_1) (pu w (↑d_1) c d) (z.2.ofLp d_1)) * KS q (z.1 - z.2) ∂volume.prod volume = …
  simp only [KS_eq, mul_sum, mul_left_comm _ (kw _ _)]
  --> ⊢ ∫ (z : Space × Space), ∑ x ∈ range (kn q + 1), kw q x * (((∏ x, PP w (↑x) (pu w (↑x) a b) (z.1.ofLp x)) * ∏ x, PP w (↑x) (pu w (↑x) c d) (z.2.ofLp x)) * ∏ x_1, Real.exp (-kt q x * (z.1 - z.2).ofLp x_1 ^ 2)) ∂volume.prod volume = …
  rw [integral_finsetSum _ fun k _ => I k]; refine sum_congr rfl fun k _ => ?_
  --> k : ℕ;  x✝ : k ∈ range (kn q + 1)
  --> ⊢ ∫ (a_1 : Space × Space), kw q k * (((∏ d, PP w (↑d) (pu w (↑d) a b) (a_1.1.ofLp d)) * ∏ d_1, PP w (↑d_1) (pu w (↑d_1) c d) (a_1.2.ofLp d_1)) * ∏ i, Real.exp (-kt q k * (a_1.1 - a_1.2).ofLp i ^ 2)) ∂volume.prod volume = …
  rw [integral_prod _ (I k)]
  --> ⊢ ∫ (x : Space) (y : Space), kw q k * (((∏ d, PP w (↑d) (pu w (↑d) a b) ((x, y).1.ofLp d)) * ∏ d_1, PP w (↑d_1) (pu w (↑d_1) c d) ((x, y).2.ofLp d_1)) * ∏ i, Real.exp (-kt q k * ((x, y).1 - (x, y).2).ofLp i ^ 2)) = …
  simp only [mul_assoc, integral_const_mul]; congr 1
  --> ⊢ ∫ (a_1 : Space), (∏ x, PP w (↑x) (pu w (↑x) a b) (a_1.ofLp x)) * ∫ (a : Space), (∏ x, PP w (↑x) (pu w (↑x) c d) (a.ofLp x)) * ∏ x, Real.exp (-kt q k * (a_1 - a).ofLp x ^ 2) = … * (… * …)
  have S (x : Space) := sep_int fun j y => PP w j (pu w j c d) y*Real.exp (-kt q k*(x j-y)^2)
  --> S : ∀ (x : Space), ∫ (x_1 : Space), ∏ k_1, PP w (↑k_1) (pu w (↑k_1) c d) (x_1.ofLp k_1) * Real.exp (-kt q k * (x.ofLp k_1 - x_1.ofLp k_1) ^ 2) = ∏ k_1, ∫ (x_1 : ℝ), PP w (↑k_1) (pu w (↑k_1) c d) x_1 * Real.exp (-kt q k * (x.ofLp k_1 - x_1) ^ 2)
  simp only [← prod_mul_distrib, PiLp.sub_apply, S]
  --> ⊢ ∫ (a_1 : Space), ∏ x, … * ∫ (x_1 : ℝ), PP w (↑x) (pu w (↑x) c d) x_1 * Real.exp (-kt q k * (a_1.ofLp x - x_1) ^ 2) = …
  rw [sep_int fun j x => PP w j (pu w j a b) x*∫ y, PP w j (pu w j c d) y*Real.exp (-kt q k*(x-y)^2), Fin.prod_univ_three, mul_assoc]; /-> ⊢ (∫ (x : ℝ), PP w (↑0) (pu w (↑0) a b) x * ∫ (y : ℝ), PP w (↑0) (pu w (↑0) c d) y * Real.exp (-kt q k * (x - y) ^ 2)) * ((∫ (x : ℝ), PP w (↑1) (pu w (↑1) a b) x * ∫ (y : ℝ), PP w (↑1) (pu w (↑1) c d) y * Real.exp (-kt q k * (x - y) ^ 2)) * ∫ (x : ℝ), PP w (↑2) (pu w (↑2) a b) x * ∫ (y : ℝ), PP w (↑2) (pu w (↑2) c d) y * Real.exp (-kt q k * (x - y) ^ 2)) = … -/ rfl
def BB (w a b c d : ℕ) := th (kk a b) (kk c d)*EP w a b c d
theorem BB_r (w a b c d) : BB w a b c d = BB w a b d c := by simp only [BB, EP, EE, kk, max_comm, mul_comm]
theorem BB_l (w a b) : BB w a b = BB w b a := by ext c d; /-> c d : ℕ  ⊢ BB w a b c d = BB w b a c d -/ simp only [BB, EP, EE, kk, max_comm, mul_comm]
theorem BB_zero {a b c} (h : kk a b < ky c) (w d) : BB w a b c d = 0 := by
  rw [BB, th, if_pos (show _ < kk c d from lt_max_of_lt_left h), zero_mul]
def TT (w : ℕ) (C : ℕ → ℕ → ℝ) (r : ℕ) (f : ℕ → ℝ) := ∑ a ∈ range (ol w r), C r a*f (4*a+og w r)
theorem TT_comm (w C r s) (f : ℕ → ℕ → ℝ) : (TT w C r fun a => TT w C s fun b => f a b) = TT w C s fun b => TT w C r fun a => f a b := by
  simp only [TT, mul_sum]; rw [sum_comm]; sc; /-> a✝¹ : x✝¹ ∈ range (ol w s);  a✝ : x✝ ∈ range (ol w r)  ⊢ C r x✝ * (C s x✝¹ * f (4 * x✝ + og w r) (4 * x✝¹ + og w s)) = C s x✝¹ * (C r x✝ * f (4 * x✝ + og w r) (4 * x✝¹ + og w s)) -/ ring
theorem EE_TT (w C p q r s) : EE (w+2) (orb w C p) (orb w C q) (orb w C r) (orb w C s) = TT w C p fun a => TT w C q fun b => TT w C r fun c => TT w C s fun d => EP w a b c d := by
  have e (p q x) : orb w C p x*orb w C q x = ∑ i ∈ range (ol w p) ×ˢ range (ol w q), (C p i.1*C q i.2)*(pr w (og w p) i.1 x*pr w (og w q) i.2 x) := by
    simp only [orb, sum_mul_sum, sum_product]; sc; /-> a✝¹ : x✝¹ ∈ range (ol w p);  a✝ : x✝ ∈ range (ol w q)  ⊢ C p x✝¹ * pr w (og w p) x✝¹ x * (C q x✝ * pr w (og w q) x✝ x) = C p x✝¹ * C q x✝ * (pr w (og w p) x✝¹ x * pr w (og w q) x✝ x) -/ ring
  have f (a r) : pq w (4*a+og w r) = pr w (og w r) a := by have := og_lt w r; unfold pq; /-> this : og w r < 4  ⊢ pr w ((4 * a + og w r) % 4) ((4 * a + og w r) / 4) = pr w (og w r) a -/ congr 1 <;> omega
  simp only [EE, e]; rw [interaction_sum_sum (KS_s _).weight _ _ _ _ (by intros; fun_prop) (by intros; /-> j✝ : ℕ × ℕ;  a✝ : j✝ ∈ range (ol w r) ×ˢ range (ol w s)  ⊢ Rapid fun y => pr w (og w r) j✝.1 y * pr w (og w s) j✝.2 y -/ fun_prop)]
  --> ⊢ ∑ i ∈ range (ol w p) ×ˢ range (ol w q), C p i.1 * C q i.2 * ∑ j ∈ range (ol w r) ×ˢ range (ol w s), C r j.1 * C s j.2 * ∫ (x : Space) (y : Space), pr w (og w p) i.1 x * pr w (og w q) i.2 x * (pr w (og w r) j.1 y * pr w (og w s) j.2 y) * KS (w + 2) (x - y) = …
  simp only [TT, EP, EE, f, sum_product, mul_sum]; sc; ring
theorem TT_BB (w C p q r s) : (TT w C p fun a => TT w C q fun b => TT w C r fun c => TT w C s fun d => BB w a b c d)+(TT w C r fun a => TT w C s fun b => TT w C p fun c => TT w C q fun d => BB w a b c d) = EE (w+2) (orb w C p) (orb w C q) (orb w C r) (orb w C s) := by
  have e (a b c d) : BB w a b c d+BB w c d a b = EP w a b c d := by
    have : EP w c d a b = EP w a b c d := EE_comm (pr_t ..) (pr_t ..) (pr_t ..) (pr_t ..) _
    simp only [BB, this, th]; /-> ⊢ (if kk a b < kk c d then 0 else if kk a b = kk c d then 0.5 else 1) * EP w a b c d + (if kk c d < kk a b then 0 else if kk c d = kk a b then 0.5 else 1) * EP w a b c d = EP w a b c d -/ split_ifs <;> first | omega | ring
  simp only [EE_TT, TT_comm w C s p, TT_comm w C r p, TT_comm w C s q, TT_comm w C r q]
  --> ⊢ (… + TT w C p fun b => TT w C q fun b_1 => TT w C r fun a => TT w C s fun a_1 => BB w a a_1 b b_1) = TT w C p fun a => TT w C q fun b => TT w C r fun c => TT w C s fun d => EP w a b c d
  simp only [TT, ← sum_add_distrib, ← mul_add, e]
theorem EE_zero {w p q r s} (h : gx (og w p) (og w q) ≠ gx (og w r) (og w s)) (C) : EE (w+2) (orb w C p) (orb w C q) (orb w C r) (orb w C s) = 0 := by
  have this (a b c d) : EP w (4*a+og w p) (4*b+og w q) (4*c+og w r) (4*d+og w s) = 0 := by
    rw [EP, EE_pr]; refine sum_eq_zero fun k _ => ?_
    --> k : ℕ;  x✝ : k ∈ range (kn (w + 2) + 1)
    --> ⊢ kw (w + 2) k * JJ w 0 (kt (w + 2) k) (pu w 0 (4 * a + og w p) (4 * b + og w q)) (pu w 0 (4 * c + og w r) (4 * d + og w s)) * JJ w 1 (kt (w + 2) k) (pu w 1 (4 * a + og w p) (4 * b + og w q)) (pu w 1 (4 * c + og w r) (4 * d + og w s)) * JJ w 2 (kt (w + 2) k) (pu w 2 (4 * a + og w p) (4 * b + og w q)) (pu w 2 (4 * c + og w r) (4 * d + og w s)) = 0
    simp only [pu, Nat.mul_add_mod, Nat.mod_eq_of_lt (og_lt _ _)]; unfold gx at h
    --> h : (og w p + og w q) % 2 + 2 * ((og w p / 2 + og w q / 2) % 2) ≠ (og w r + og w s) % 2 + 2 * ((og w r / 2 + og w s / 2) % 2)
    --> ⊢ (long)
    by_cases e : (og w p+og w q+og w r+og w s)%2=1
    --> e : (og w p + og w q + og w r + og w s) % 2 = 1  ⊢ (long)
    · rw [JJ_zero (d := 0) (by omega) (by simp [px]; omega)]; /-> ⊢ kw (w + 2) k * 0 * JJ w 1 (kt (w + 2) k) (tx (px w 1 (og w p) ((4 * a + og w p) / 4)) (px w 1 (og w q) ((4 * b + og w q) / 4))) (tx (px w 1 (og w r) ((4 * c + og w r) / 4)) (px w 1 (og w s) ((4 * d + og w s) / 4))) * JJ w 2 (kt (w + 2) k) (tx (px w 2 (og w p) ((4 * a + og w p) / 4)) (px w 2 (og w q) ((4 * b + og w q) / 4))) (tx (px w 2 (og w r) ((4 * c + og w r) / 4)) (px w 2 (og w s) ((4 * d + og w s) / 4))) = 0 -/ simp
    --> e : ¬(og w p + og w q + og w r + og w s) % 2 = 1  ⊢ (long)
    · rw [JJ_zero (d := 1) (by omega) (by simp [px]; omega)]; /-> ⊢ kw (w + 2) k * JJ w 0 (kt (w + 2) k) (tx (px w 0 (og w p) ((4 * a + og w p) / 4)) (px w 0 (og w q) ((4 * b + og w q) / 4))) (tx (px w 0 (og w r) ((4 * c + og w r) / 4)) (px w 0 (og w s) ((4 * d + og w s) / 4))) * 0 * JJ w 2 (kt (w + 2) k) (tx (px w 2 (og w p) ((4 * a + og w p) / 4)) (px w 2 (og w q) ((4 * b + og w q) / 4))) (tx (px w 2 (og w r) ((4 * c + og w r) / 4)) (px w 2 (og w s) ((4 * d + og w s) / 4))) = 0 -/ simp
  rw [EE_TT]; /-> ⊢ (TT w C p fun a => TT w C q fun b => TT w C r fun c => TT w C s fun d => EP w a b c d) = 0 -/ simp [TT, this]
end CN
end
end

-- Module Kern
def Kern.Facts : Prop :=
  (((Numerics.«mesh» (0 : ℕ)) = (0 : ℝ)) ∧ ((Numerics.«mesh» (20000 : ℕ)) = (0 : ℝ))) ∧
  (∀ «i» : ℕ, «i» < (20000 : ℕ) → (((0 : ℝ) - ((0.999988 : ℝ) * (Numerics.«kw» (0 : ℕ) (0 : ℕ)))) ≤ (Numerics.«kM» (0 : ℕ) (0.999988 : ℝ) (0.00000011 : ℝ) (-(1 : ℝ)) «i»))) ∧
  (∀ «i» : … (the rest restates the numerics in Lean)
section
noncomputable section
namespace CN
open QM Numerics Finset
theorem KG_eq (q r) : KG q r = (∑ k ∈ range (kn q), kw q (k+1)*Real.exp (-kt q (k+1)*r^2))+kw q 0 := by
  rw [KG, sum_range_succ']; /-> ⊢ … + kw q 0 * Real.exp (-kt q 0 * r ^ 2) = ∑ k ∈ range (kn q), kw q (k + 1) * Real.exp (-kt q (k + 1) * r ^ 2) + kw q 0 -/ simp [kt]
theorem kern {q c y z B} (m : mesh 0=0 ∧ mesh 20000=0) (h : ∀ i<20000, B-c*kw q 0 ≤ kM q c y z i) (p : 0 < y ∨ y=0 ∧ 0 ≤ z) {x : Space} (hx : x≠0) : B ≤ y*(1/‖x‖^2)+z*(1/‖x‖)+c*KS q x := by
  have := ((minorant_poles y z p).add (.sum fun j _ => minorant_gaussian (c*kw q (j+1)) (kt_nn q (j+1)))).le (g := mesh) h (by norm_num) m.1.ge (norm_pos_iff.2 hx) (by simp [m.1]) (.inl m.2)
  --> this : B - c * kw q 0 ≤ y / ‖x‖ ^ 2 + z / ‖x‖ + ∑ j ∈ range (kn q), c * kw q (j + 1) * Real.exp (-kt q (j + 1) * ‖x‖ ^ 2)
  simp only [mul_assoc, ← mul_sum] at this
  --> this : B - c * kw q 0 ≤ y / ‖x‖ ^ 2 + z / ‖x‖ + c * ∑ i ∈ range (kn q), kw q (i + 1) * Real.exp (-kt q (i + 1) * ‖x‖ ^ 2)
  rw [KS, KG_eq, mul_one_div, mul_one_div]; /-> ⊢ B ≤ y / ‖x‖ ^ 2 + z / ‖x‖ + c * (∑ k ∈ range (kn q), kw q (k + 1) * Real.exp (-kt q (k + 1) * ‖x‖ ^ 2) + kw q 0) -/ linarith
theorem kerns (h : Kern.Facts) {x : Space} (hx : x≠0) : 1/‖x‖ ≤ 0.999988*KS 0 x+0.00000011*(1/‖x‖^2) ∧ KS 0 x ≤ 13.15/13*(1/‖x‖)+0.0065 ∧ KS 1 x ≤ 1/‖x‖ ∧ 1/‖x‖ ≤ 1.00001*KS 3 x+0.00000017*(1/‖x‖^2) := by
  obtain ⟨m,a,b,c,d,-⟩ := h
  --> m : mesh 0 = 0 ∧ mesh 20000 = 0;  a : ∀ i < 20000, 0 - 0.999988 * kw 0 0 ≤ kM 0 0.999988 11e-8 (-1) i
  --> b : ∀ i < 20000, -65e-4 - -1 * kw 0 0 ≤ kM 0 (-1) 0 (13.15 / 13) i
  --> c : ∀ i < 20000, 0 - -1 * kw 1 0 ≤ kM 1 (-1) 0 1 i
  --> d : ∀ i < 20000, 0 - 1.00001 * kw 3 0 ≤ kM 3 1.00001 17e-8 (-1) i
  have a := kern m a (by norm_num) hx
  --> a : 0 ≤ 11e-8 * (1 / ‖x‖ ^ 2) + -1 * (1 / ‖x‖) + 0.999988 * KS 0 x
  have b := kern m b (by norm_num) hx
  --> b : -65e-4 ≤ 0 * (1 / ‖x‖ ^ 2) + 13.15 / 13 * (1 / ‖x‖) + -1 * KS 0 x
  have c := kern m c (by norm_num) hx
  --> c : 0 ≤ 0 * (1 / ‖x‖ ^ 2) + 1 * (1 / ‖x‖) + -1 * KS 1 x
  have d := kern m d (by norm_num) hx
  --> d : 0 ≤ 17e-8 * (1 / ‖x‖ ^ 2) + -1 * (1 / ‖x‖) + 1.00001 * KS 3 x
  refine ⟨?_,?_,?_,?_⟩ <;> linarith
theorem kernR (h : Kern.Facts) {r : ℝ} (hr : 0 < r) : 1 ≤ KG 2 r*(1/r+0.01) := by
  obtain ⟨-,-,-,-,-,⟨a,b,c⟩,d⟩ := h
  --> d : (∀ i < 2200000, gr (i + 1) ≤ KG 2 (gr i) * (1 + 1e-2 * gr (i + 1))) ∧ True
  --> a : ∀ j < kn 2, kw 2 (j + 1) ≤ 0;  b : 1e-2 ≤ KG 2 0;  c : 100 ≤ KG 2 (gr 2200000)
  have d : ∀ i<2200000, gr (i+1) ≤ KG 2 (gr i)*(1+0.01*gr (i+1)) := d.1
  have m {s} (h : 0 ≤ s) (k : s ≤ r) : KG 2 s ≤ KG 2 r := by
    simp only [KG_eq, add_le_add_iff_right]
    --> ⊢ ∑ k ∈ range (kn 2), kw 2 (k + 1) * Real.exp (-kt 2 (k + 1) * s ^ 2) ≤ ∑ k ∈ range (kn 2), kw 2 (k + 1) * Real.exp (-kt 2 (k + 1) * r ^ 2)
    refine sum_le_sum fun j hj => mul_le_mul_of_nonpos_left (Real.exp_le_exp.2 ?_) (a j (mem_range.1 hj))
    --> j : ℕ;  hj : j ∈ range (kn 2)  ⊢ -kt 2 (j + 1) * r ^ 2 ≤ -kt 2 (j + 1) * s ^ 2
    exact mul_le_mul_of_nonpos_left (by gcongr) (by simp [kt_nn])
  have g i : 0 < gr i := by unfold gr; /-> ⊢ 0 < Real.exp (↑i * 5e-6) / 100 -/ positivity
  have z := m le_rfl hr.le
  --> z : KG 2 0 ≤ KG 2 r
  have : r ≤ KG 2 r*(1+0.01*r) := by
    by_cases u : 100 ≤ KG 2 r
    --> u : 100 ≤ KG 2 r
    · nlinarith
    --> u : ¬100 ≤ KG 2 r
    rcases le_total r (gr 0) with k | k
    --> k : r ≤ gr 0
    · simp [gr] at k; /-> k : r ≤ 100⁻¹ -/ nlinarith
    --> k : gr 0 ≤ r
    obtain ⟨i,hi,x,y⟩ := exists_mesh_cell gr (m := 2200000) (by norm_num) ⟨k, le_of_not_ge fun l => u (c.trans (m (g _).le l))⟩
    --> i : ℕ;  hi : i < 2200000;  x : gr i ≤ r;  y : r ≤ gr (i + 1)
    have := m (g i).le x; have := d i hi; have := g (i+1)
    --> this✝¹ : KG 2 (gr i) ≤ KG 2 r;  this✝ : gr (i + 1) ≤ KG 2 (gr i) * (1 + 1e-2 * gr (i + 1))
    --> this : 0 < gr (i + 1)
    nlinarith
  rw [show KG 2 r*(1/r+0.01) = KG 2 r*(1+0.01*r)/r by field_simp]; /-> ⊢ 1 ≤ KG 2 r * (1 + 1e-2 * r) / r -/ exact (one_le_div hr).2 this
end CN
end
end

-- Module Sys
section
noncomputable section
namespace CN
open QM Numerics Finset
def vn (x : Space) := -7*(1/‖x-cA‖)-6*(1/‖x-cB‖)
@[fun_prop] theorem vn_w : Weight vn := by unfold vn; fun_prop
def Sy := (molecule 8 4 nuclei).confine region
theorem Sy_pot (x) : Sy.potential x = 42/1.1+∑ i, vn (x i)+∑ i, ∑ j ∈ Iio i, 1/‖x i-x j‖ := by
  have e : nuclei = [(7,cA),(6,cB)] := rfl
  have n : ‖cA-cB‖ = 1.1 := by
    rw [← sq_eq_sq₀ (norm_nonneg _) (by norm_num), EuclideanSpace.real_norm_sq_eq]; simp [cA,cB,Fin.sum_univ_three]; /-> ⊢ (-0.508 - 0.592) ^ 2 = 1.1 ^ 2 -/ norm_num
  change coulomb nuclei x+nuclearRepulsion nuclei = _
  --> ⊢ coulomb nuclei x + nuclearRepulsion nuclei = 42 / 1.1 + ∑ i, vn (x i) + ∑ i, ∑ j < i, 1 / ‖x i - x j‖
  simp [e, coulomb, nuclearRepulsion, n, vn, sum_add_distrib, div_eq_mul_inv]; /-> ⊢ ∑ x_1, ∑ x_2 < x_1, ‖x x_1 - x x_2‖⁻¹ - (∑ x_1, 7 * ‖x x_1 - cA‖⁻¹ + ∑ x_1, 6 * ‖x x_1 - cB‖⁻¹) + 7 * 6 * 1.1⁻¹ = 42 * 1.1⁻¹ + (-∑ x_1, 7 * ‖x x_1 - cA‖⁻¹ - ∑ x_1, 6 * ‖x x_1 - cB‖⁻¹) + ∑ x_1, ∑ x_2 < x_1, ‖x x_1 - x x_2‖⁻¹ -/ ring
theorem Sy_w : Weight Sy.potential := (regular_molecule 8 4 nuclei).weight
theorem Sy_m (i) : Sy.mass i = 1 := rfl
theorem Sy_energy {ψ} (h : Test ψ) : Sy.energy ψ = (∑ i, (∫ x, gradSqOf i ψ x)/2)+(42/1.1*(∫ x, ψ x^2)+(∑ i, ∫ x, vn (x i)*ψ x^2)+∑ i, ∑ j ∈ Iio i, ∫ x, 1/‖x i-x j‖*ψ x^2) := by
  rw [energy_eq Sy_w h.trial]; simp only [Sy_m, mul_one, Sy_pot, add_mul, sum_mul]; /-> ⊢ ∑ x, (∫ (x_1 : Config 8), gradSqOf x ψ x_1) / 2 + ∫ (x : Fin 8 → Space), 42 / 1.1 * ψ x ^ 2 + ∑ i, vn (x i) * ψ x ^ 2 + ∑ x_1, ∑ i < x_1, 1 / ‖x x_1 - x i‖ * ψ x ^ 2 = ∑ x, (∫ (x_1 : Config 8), gradSqOf x ψ x_1) / 2 + … -/ isplit
end CN
end
end

-- Module Dets
def Dets.Facts : Prop :=
  ((Numerics.«MU» ≤ (128 : ℕ)) ∧ (∀ «i» : ℕ, «i» < Numerics.«ND» → ((∀ «k» : ℕ, «k» < (8 : ℕ) → ((Numerics.«occ» «i» «k») < ((2 : ℕ) * Numerics.«MU»))) ∧ ((∀ «k» : ℕ, «k» < (8 : ℕ) → (∀ «l» : ℕ, «l» < «k» → ((Numerics.«occ» «i» «l») < (Numerics.«occ» «i» «k»)))) ∧ (((∑ «k» … (the rest restates the numerics in Lean)
section
noncomputable section
namespace CN
open QM Numerics Finset
open QM.CI
def DT : ℕ → (ℕ → ℕ) → CI.Vec
  | 0, _ => basis ∅
  | n+1, o => cre (o 0) (DT n fun i => o (i+1))
theorem ann_DT (p n) : ∀ o, ann p (DT n o) = ∑ x ∈ range (n), ((-1)^x*dl (o x) p) • DT (n-1) fun i => o (sk x i) := by
  induction n with
  --> ⊢ ∀ (o : ℕ → ℕ), (ann p) (DT 0 o) = ∑ x ∈ range 0, ((-1) ^ x * dl (o x) p) • DT (0 - 1) fun i => o (sk x i)
  | zero => simp [DT, ann_basis]
  | succ n h =>
    --> h : ∀ (o : ℕ → ℕ), (ann p) (DT n o) = ∑ x ∈ range n, ((-1) ^ x * dl (o x) p) • DT (n - 1) fun i => o (sk x i)
    --> ⊢ ∀ (o : ℕ → ℕ), (ann p) (DT (n + 1) o) = ∑ x ∈ range (n + 1), ((-1) ^ x * dl (o x) p) • DT (n + 1 - 1) fun i => o (sk x i)
    intro o
    --> o : ℕ → ℕ
    rw [DT, ann_cre, h, sum_range_succ', map_sum, sub_eq_neg_add, ← sum_neg_distrib]; congr 1
    --> ⊢ ∑ x ∈ range n, -(cre (o 0)) (((-1) ^ x * dl (o (x + 1)) p) • DT (n - 1) fun i => o (sk x i + 1)) = ∑ k ∈ range n, ((-1) ^ (k + 1) * dl (o (k + 1)) p) • DT (n + 1 - 1) fun i => o (sk (k + 1) i)
    · refine sum_congr rfl fun x hx => ?_
      --> x : ℕ;  hx : x ∈ range n
      --> ⊢ … = ((-1) ^ (x + 1) * dl (o (x + 1)) p) • DT (n + 1 - 1) fun i => o (sk (x + 1) i)
      obtain _ | n := n; /-> h : ∀ (o : ℕ → ℕ), (ann p) (DT 0 o) = ∑ x ∈ range 0, ((-1) ^ x * dl (o x) p) • DT (0 - 1) fun i => o (sk x i);  hx : x ∈ range 0  ⊢ -(cre (o 0)) (((-1) ^ x * dl (o (x + 1)) p) • DT (0 - 1) fun i => o (sk x i + 1)) = ((-1) ^ (x + 1) * dl (o (x + 1)) p) • DT (0 + 1 - 1) fun i => o (sk (x + 1) i) -/ simp at hx
      --> h : ∀ (o : ℕ → ℕ), (ann p) (DT (n + 1) o) = ∑ x ∈ range (n + 1), ((-1) ^ x * dl (o x) p) • DT (n + 1 - 1) fun i => o (sk x i)
      --> hx : x ∈ range (n + 1)
      --> ⊢ -(cre (o 0)) (((-1) ^ x * dl (o (x + 1)) p) • DT (n + 1 - 1) fun i => o (sk x i + 1)) = ((-1) ^ (x + 1) * dl (o (x + 1)) p) • DT (n + 1 + 1 - 1) fun i => o (sk (x + 1) i)
      have e i : sk (x+1) (i+1) = sk x i+1 := by unfold sk; /-> ⊢ (if i + 1 < x + 1 then i + 1 else i + 1 + 1) = (if i < x then i else i + 1) + 1 -/ split_ifs <;> omega
      simp [DT, e, show sk (x+1) 0=0 by simp [sk], pow_succ]
    --> ⊢ (if p = o 0 then DT n fun i => o (i + 1) else 0) = ((-1) ^ 0 * dl (o 0) p) • DT (n + 1 - 1) fun i => o (sk 0 i)
    · simp [dl, sk, eq_comm]
def SM (n : ℕ) (o : ℕ → ℕ) := ∀ k < n, ∀ l < k, o l < o k
theorem DT_eq (n) : ∀ o, SM n o → DT n o = basis ((range n).image o) := …  -- left out, as it's proved elsewhere
def cv : CI.Vec := ∑ i ∈ range (ND), cco i • DT 8 (occ i)
theorem cv_mem (h : Dets.Facts) : cv ∈ sector (2*MU) (·%2) 4 4 := by
  refine Submodule.sum_mem _ fun i hi => Submodule.smul_mem _ _ ?_
  --> i : ℕ;  hi : i ∈ range ND  ⊢ DT 8 (occ i) ∈ sector (2 * MU) (fun x => x % 2) 4 4
  obtain ⟨a,b,c,d⟩ := h.1.2 i (mem_range.1 hi)
  --> a : ∀ k < 8, occ i k < 2 * MU;  b : ∀ k < 8, ∀ l < k, occ i l < occ i k
  --> c : (∑ k ∈ range 8, if occ i k % 2 = 0 then 1 else 0) = 4
  --> d : (∑ k ∈ range 8, if occ i k % 2 = 1 then 1 else 0) = 4
  have I : Set.InjOn (occ i) (range 8) := StrictMonoOn.injOn fun x _ y hy l => b y (by simpa using hy) x l
  rw [DT_eq _ _ b]; /-> ⊢ basis (image (occ i) (range 8)) ∈ sector (2 * MU) (fun x => x % 2) 4 4 -/ refine basis_mem ⟨by simpa [image_subset_iff] using a, by simp [card_image_of_injOn I], ?_, ?_⟩ <;> rwa [card_filter, sum_image I]
def ec (e p r : ℕ) := eC e*(dl (eP e) p*dl (eQ e) r-dl (eQ e) p*dl (eP e) r)
theorem tyz : ∀ t<28, tz t ≤ ty t ∧ ty t<7 := by decide
theorem aa_cv (p r) : ann r (ann p cv) = ∑ e ∈ range (NE), ec e p r • DT 6 (eK e) := by
  have s (f : ℕ → ℕ → CI.Vec) : ∑ x ∈ range (8), ∑ y ∈ range (7), f x y = ∑ t ∈ range (28), (f (tz t) (ty t)+f (ty t+1) (tz t)) := by
    simp [sum_range_succ, tz, ty, tri]; abel
  refine Eq.trans ?_ (sum_range_div_mod ND 28 fun i t => (cco i*(-1)^(tz t+ty t)*(dl (occ i (tz t)) p*dl (occ i (ty t+1)) r-dl (occ i (ty t+1)) p*dl (occ i (tz t)) r)) • DT 6 fun k => occ i (sk (tz t) (sk (ty t) k))).symm
  --> ⊢ (ann r) ((ann p) cv) = ∑ i ∈ range ND, ∑ j ∈ range 28, (cco i * (-1) ^ (tz j + ty j) * (dl (occ i (tz j)) p * dl (occ i (ty j + 1)) r - dl (occ i (ty j + 1)) p * dl (occ i (tz j)) r)) • DT 6 fun k => occ i (sk (tz j) (sk (ty j) k))
  simp only [cv, map_sum, map_smul, ann_DT, Nat.reduceSub, smul_sum]; refine sum_congr rfl fun i _ => ?_
  --> i : ℕ;  x✝ : i ∈ range ND
  --> ⊢ (∑ x ∈ range 8, ∑ x_1 ∈ range 7, cco i • ((-1) ^ x * dl (occ i x) p) • ((-1) ^ x_1 * dl (occ i (sk x x_1)) r) • DT 6 fun i_1 => occ i (sk x (sk x_1 i_1))) = …
  rw [s]; refine sum_congr rfl fun t ht => ?_
  --> t : ℕ;  ht : t ∈ range 28  ⊢ (long)
  have := tyz t (mem_range.1 ht)
  --> this : tz t ≤ ty t ∧ ty t < 7  ⊢ (long)
  have a k : sk (ty t+1) (sk (tz t) k) = sk (tz t) (sk (ty t) k) := by unfold sk; /-> ⊢ (if (if k < tz t then k else k + 1) < ty t + 1 then if k < tz t then k else k + 1 else (if k < tz t then k else k + 1) + 1) = if (if k < ty t then k else k + 1) < tz t then if k < ty t then k else k + 1 else (if k < ty t then k else k + 1) + 1 -/ split_ifs <;> omega
  have b : sk (tz t) (ty t) = ty t+1 := if_neg (by omega)
  have c : sk (ty t+1) (tz t) = tz t := if_pos (by omega)
  simp only [a,b,c]; module
theorem e_ok (h : Dets.Facts) {e} (he : e<NE) : eP e<2*MU ∧ eQ e<2*MU ∧ (∀ i<6, eK e i<2*MU) ∧ SM 6 (eK e) := by
  obtain ⟨a,b,-⟩ := h.1.2 (e/28) (by unfold NE at he; /-> he : e < ND * 28  ⊢ e / 28 < ND -/ omega)
  --> a : ∀ k < 8, occ (e / 28) k < 2 * MU;  b : ∀ k < 8, ∀ l < k, occ (e / 28) l < occ (e / 28) k
  have := tyz (e%28) (by omega)
  --> this : tz (e % 28) ≤ ty (e % 28) ∧ ty (e % 28) < 7
  refine ⟨a _ (by omega), a _ (by omega), fun i _ => a _ ?_, fun k _ l _ => b _ ?_ _ ?_⟩ <;> unfold sk <;> split_ifs <;> omega
theorem dot_K (h : Dets.Facts) {e f} (he : e<NE) (hf : f<NE) : dot (2*MU) (DT 6 (eK e)) (DT 6 (eK f)) = dl (key e) (key f) := by
  obtain ⟨-,-,a,b⟩ := e_ok h he; obtain ⟨-,-,c,d⟩ := e_ok h hf
  --> a : ∀ i < 6, eK e i < 2 * MU;  b : SM 6 (eK e);  c : ∀ i < 6, eK f i < 2 * MU;  d : SM 6 (eK f)
  rw [DT_eq _ _ b, DT_eq _ _ d, dot_basis (by simpa [image_subset_iff] using a), basis, Pi.single_apply, dl]
  --> ⊢ (if image (eK e) (range 6) = image (eK f) (range 6) then 1 else 0) = if key e = key f then 1 else 0
  refine if_congr ⟨fun k => ?_, fun k => ?_⟩ rfl rfl
  --> k : image (eK e) (range 6) = image (eK f) (range 6)  ⊢ key e = key f
  · have := (StrictMono.range_inj (f := fun i : Fin 6 => eK e i) (g := fun i : Fin 6 => eK f i) (fun i j l => b j j.2 i l) (fun i j l => d j j.2 i l)).1 (by ext q; /-> q : ℕ  ⊢ (q ∈ Set.range fun i => eK e ↑i) ↔ q ∈ Set.range fun i => eK f ↑i -/ simpa [Fin.exists_iff] using Finset.ext_iff.1 k q)
    --> this : (fun i => eK e ↑i) = fun i => eK f ↑i
    exact sum_congr rfl fun i hi => congrArg (·*256^i) (congrFun this ⟨i, mem_range.1 hi⟩)
  --> k : key e = key f  ⊢ image (eK e) (range 6) = image (eK f) (range 6)
  · have := h.1.1
    --> this : MU ≤ 128
    simp only [key, sum_range_succ, sum_range_zero] at k
    --> k : 0 + eK e 0 * 256 ^ 0 + eK e 1 * 256 ^ 1 + eK e 2 * 256 ^ 2 + eK e 3 * 256 ^ 3 + eK e 4 * 256 ^ 4 + eK e 5 * 256 ^ 5 = 0 + eK f 0 * 256 ^ 0 + eK f 1 * 256 ^ 1 + eK f 2 * 256 ^ 2 + eK f 3 * 256 ^ 3 + eK f 4 * 256 ^ 4 + eK f 5 * 256 ^ 5
    have : ∀ i<6, eK e i=eK f i := by simp only [Nat.forall_lt_succ_right, Nat.not_lt_zero, false_implies, implies_true, true_and] at a c ⊢; /-> a : ((((eK e 0 < 2 * MU ∧ eK e 1 < 2 * MU) ∧ eK e 2 < 2 * MU) ∧ eK e 3 < 2 * MU) ∧ eK e 4 < 2 * MU) ∧ eK e 5 < 2 * MU;  c : ((((eK f 0 < 2 * MU ∧ eK f 1 < 2 * MU) ∧ eK f 2 < 2 * MU) ∧ eK f 3 < 2 * MU) ∧ eK f 4 < 2 * MU) ∧ eK f 5 < 2 * MU  ⊢ ((((eK e 0 = eK f 0 ∧ eK e 1 = eK f 1) ∧ eK e 2 = eK f 2) ∧ eK e 3 = eK f 3) ∧ eK e 4 = eK f 4) ∧ eK e 5 = eK f 5 -/ omega
    exact image_congr fun i hi => this i (by simpa using hi)
theorem window (h : Dets.Facts) (F : ℕ → ℕ → ℝ) : ∑ e ∈ range (NE), ∑ f ∈ range (NE), dl (key e) (key f)*F e f = ∑ j ∈ range (NE), ∑ m ∈ range (wh j-wl j), if key (se j)=key (se (wl j+m)) then F (se j) (se (wl j+m)) else 0 := by
  have mo i j (l : i < j) : j<NE → key (se i) < key (se j) ∨ key (se i)=key (se j) ∧ se i < se j := by
    induction j, l using Nat.le_induction with
    --> ⊢ i.succ < NE → key (se i) < key (se i.succ) ∨ key (se i) = key (se i.succ) ∧ se i < se i.succ
    | base => exact fun _ => h.2.2.1 i (by omega)
    --> hmn✝ : i.succ ≤ j;  ih : j < NE → key (se i) < key (se j) ∨ key (se i) = key (se j) ∧ se i < se j
    --> ⊢ j + 1 < NE → key (se i) < key (se (j + 1)) ∨ key (se i) = key (se (j + 1)) ∧ se i < se (j + 1)
    | succ j _ ih => have := h.2.2.1 j; /-> this : j < NE - 1 → key (se j) < key (se (j + 1)) ∨ key (se j) = key (se (j + 1)) ∧ se j < se (j + 1) -/ omega
  have le i j (l : i ≤ j) (k : j<NE) : key (se i) ≤ key (se j) := by
    rcases l.eq_or_lt with rfl | l; rfl; have := mo i j l k; /-> l : i < j;  this : key (se i) < key (se j) ∨ key (se i) = key (se j) ∧ se i < se j -/ omega
  have I : Set.InjOn se (range NE) := fun i hi j hj e => by
    --> i : ℕ;  hi : i ∈ ↑(range NE);  j : ℕ;  hj : j ∈ ↑(range NE);  e : se i = se j  ⊢ i = j
    have a := mo i j; have b := mo j i; rw [e] at a b; simp at hi hj; /-> a : i < j → j < NE → key (se j) < key (se j) ∨ key (se j) = key (se j) ∧ se j < se j;  b : j < i → i < NE → key (se j) < key (se j) ∨ key (se j) = key (se j) ∧ se j < se j;  hi : i < NE;  hj : j < NE -/ omega
  have S (f : ℕ → ℝ) : ∑ e ∈ range (NE), f e = ∑ j ∈ range (NE), f (se j) := by
    rw [← sum_image I, eq_of_subset_of_card_le (image_subset_iff.2 fun j hj => mem_range.2 (h.2.1 j (mem_range.1 hj)).1) (card_image_of_injOn I).ge]
  rw [S]; refine sum_congr rfl fun j hj => ?_
  --> j : ℕ;  hj : j ∈ range NE  ⊢ ∑ f ∈ range NE, dl (key (se j)) (key f) * F (se j) f = …
  rw [mem_range] at hj; have w := h.2.1 j hj
  --> hj : j < NE
  --> w : se j < NE ∧ wh j ≤ NE ∧ wl j ≤ j ∧ (wl j = 0 ∨ key (se (wl j - 1)) < key (se j)) ∧ (wh j = NE ∨ key (se j) < key (se (wh j)))
  rw [S, ← sum_Ico_eq_sum_range fun m => if key (se j)=key (se m) then F (se j) (se m) else 0]; simp only [dl, boole_mul]
  --> ⊢ (∑ j_1 ∈ range NE, if key (se j) = key (se j_1) then F (se j) (se j_1) else 0) = ∑ k ∈ Ico (wl j) (wh j), if key (se j) = key (se k) then F (se j) (se k) else 0
  refine (sum_subset (fun i => by simp; omega) fun i a b => if_neg ?_).symm
  --> i : ℕ;  a : i ∈ range NE;  b : i ∉ Ico (wl j) (wh j)  ⊢ ¬key (se j) = key (se i)
  simp at a b; have := le i (wl j-1); have := le (wh j) i; /-> a : i < NE;  b : wl j ≤ i → wh j ≤ i;  this✝ : i ≤ wl j - 1 → wl j - 1 < NE → key (se i) ≤ key (se (wl j - 1));  this : wh j ≤ i → i < NE → key (se (wh j)) ≤ key (se i) -/ omega
def E2 (g : ℕ → ℕ → ℕ → ℕ → ℝ) := ∑ p ∈ range (2*MU), ∑ q ∈ range (2*MU), ∑ r ∈ range (2*MU), ∑ s ∈ range (2*MU), g p q r s*dot (2*MU) (ann r (ann p cv)) (ann s (ann q cv))
def ga (g : ℕ → ℕ → ℕ → ℕ → ℝ) (e f : ℕ) := g (eP e) (eP f) (eQ e) (eQ f)-g (eQ e) (eP f) (eP e) (eQ f)-g (eP e) (eQ f) (eQ e) (eP f)+g (eQ e) (eQ f) (eP e) (eP f)
theorem E2_eq (h : Dets.Facts) (g) : E2 g = ∑ j ∈ range (NE), eC (se j)*∑ m ∈ range (wh j-wl j), if key (se j)=key (se (wl j+m)) then eC (se (wl j+m))*ga g (se j) (se (wl j+m)) else 0 := by
  simp only [mul_sum, mul_ite, mul_zero]
  --> ⊢ E2 g = ∑ x ∈ range NE, ∑ x_1 ∈ range (wh x - wl x), if key (se x) = key (se (wl x + x_1)) then eC (se x) * (eC (se (wl x + x_1)) * ga g (se x) (se (wl x + x_1))) else 0
  rw [← window h fun e f => eC e*(eC f*ga g e f)]
  --> ⊢ E2 g = ∑ e ∈ range NE, ∑ f ∈ range NE, dl (key e) (key f) * (eC e * (eC f * ga g e f))
  simp only [E2, aa_cv, LinearMap.map_sum₂, LinearMap.map_smul₂]
  --> ⊢ ∑ x ∈ range (2 * MU), ∑ x_1 ∈ range (2 * MU), ∑ x_2 ∈ range (2 * MU), ∑ x_3 ∈ range (2 * MU), g x x_1 x_2 x_3 * ∑ x_4 ∈ range NE, ec x_4 x x_2 • ((dot (2 * MU)) (DT 6 (eK x_4))) (∑ e ∈ range NE, ec e x_1 x_3 • DT 6 (eK e)) = …
  simp only [map_sum, map_smul, smul_eq_mul, mul_sum, sum_comm (s := range (2*MU)) (t := range NE)]
  --> ⊢ ∑ x ∈ range NE, ∑ y ∈ range NE, ∑ x_1 ∈ range (2 * MU), ∑ x_2 ∈ range (2 * MU), ∑ x_3 ∈ range (2 * MU), ∑ x_4 ∈ range (2 * MU), g x_1 x_2 x_3 x_4 * (ec x x_1 x_3 * (ec y x_2 x_4 * ((dot (2 * MU)) (DT 6 (eK x))) (DT 6 (eK y)))) = …
  refine sum_congr rfl fun e he => sum_congr rfl fun f hf => ?_
  --> e : ℕ;  he : e ∈ range NE;  f : ℕ;  hf : f ∈ range NE
  --> ⊢ ∑ x ∈ range (2 * MU), ∑ x_1 ∈ range (2 * MU), ∑ x_2 ∈ range (2 * MU), ∑ x_3 ∈ range (2 * MU), g x x_1 x_2 x_3 * (ec e x x_2 * (ec f x_1 x_3 * ((dot (2 * MU)) (DT 6 (eK e))) (DT 6 (eK f)))) = …
  rw [mem_range] at he hf; rw [dot_K h he hf]; generalize dl (key e) (key f) = d
  --> he : e < NE;  hf : f < NE;  d : ℝ
  --> ⊢ ∑ x ∈ range (2 * MU), ∑ x_1 ∈ range (2 * MU), ∑ x_2 ∈ range (2 * MU), ∑ x_3 ∈ range (2 * MU), g x x_1 x_2 x_3 * (ec e x x_2 * (ec f x_1 x_3 * d)) = d * (eC e * (eC f * ga g e f))
  obtain ⟨a,b,-⟩ := e_ok h he; obtain ⟨c,k,-⟩ := e_ok h hf
  --> a : eP e < 2 * MU;  b : eQ e < 2 * MU;  c : eP f < 2 * MU;  k : eQ f < 2 * MU
  simp only [ec, mul_sub, sub_mul, sum_sub_distrib]
  simp [dl, a,b,c,k,ga]; /-> ⊢ g (eP e) (eP f) (eQ e) (eQ f) * (eC e * (eC f * d)) - g (eQ e) (eP f) (eP e) (eQ f) * (eC e * (eC f * d)) - (g (eP e) (eQ f) (eQ e) (eP f) * (eC e * (eC f * d)) - g (eQ e) (eQ f) (eP e) (eP f) * (eC e * (eC f * d))) = d * (eC e * (eC f * (g (eP e) (eP f) (eQ e) (eQ f) - g (eQ e) (eP f) (eP e) (eQ f) - g (eP e) (eQ f) (eQ e) (eP f) + g (eQ e) (eQ f) (eP e) (eP f)))) -/ ring
theorem num_op {M n} {u : CI.Vec} (h : ∀ A, u A≠0 → #A=n) (w) : ∑ r ∈ range (M), dot M (ann r u) (ann r w) = n*dot M u w := …  -- left out, as it's proved elsewhere
def sp (g : ℕ → ℕ → ℕ → ℕ → ℝ) (p q r s : ℕ) := if p%2=q%2 ∧ r%2=s%2 then g (p/2) (q/2) (r/2) (s/2) else 0
theorem elem_eq (H : Dets.Facts) (c E : ℝ) (h : ℕ → ℕ → ℝ) (g : ℕ → ℕ → ℕ → ℕ → ℝ) :
    element (2*MU) (·%2) c (fun p q => h (p/2) (q/2)) (fun p q r s => g (p/2) (q/2) (r/2) (s/2)) cv cv-E*dot (2*MU) cv cv = E2 (sp g)/2+E2 (sp fun p q r s => dl r s*(h p q/7+dl p q*((c-E)/56))) := by
  have a A (k : cv A≠0) : #A=8 := (mem_sector.1 (cv_mem H) A k).2.1
  have b p A (k : ann p cv A≠0) : #A=7 := by
    rw [ann_apply] at k; split_ifs at k with m; /-> m : p ∈ A;  k : 0 ≠ 0 -/ simp at k
    --> m : p ∉ A;  k : phase p A * cv (insert p A) ≠ 0
    have := a _ (right_ne_zero_of_mul k); rw [card_insert_of_notMem m] at this; /-> this : #A + 1 = 8 -/ omega
  have e p q r s : sp (fun p q r s => dl r s*(h p q/7+dl p q*((c-E)/56))) p q r s = dl r s*((if p%2=q%2 then h (p/2) (q/2) else 0)/7+dl p q*((c-E)/56)) := by
    simp only [sp,dl]; /-> ⊢ (if p % 2 = q % 2 ∧ r % 2 = s % 2 then (if r / 2 = s / 2 then 1 else 0) * (h (p / 2) (q / 2) / 7 + (if p / 2 = q / 2 then 1 else 0) * ((c - E) / 56)) else 0) = (if r = s then 1 else 0) * (… + (if p = q then 1 else 0) * ((c - E) / 56)) -/ split_ifs <;> first | omega | ring
  have D (f : ℕ → ℕ → ℝ) : ∑ p ∈ range (2*MU), ∑ q ∈ range (2*MU), dl p q*f p q = ∑ p ∈ range (2*MU), f p p := sum_congr rfl fun p hp => dl_sum (mem_range.1 hp) _
  have r (x d k z : ℝ) : (x/7+d*k)*((7:ℕ)*z) = x*z+d*(7*k*z) := by push_cast; /-> ⊢ (x / 7 + d * k) * (7 * z) = x * z + d * (7 * k * z) -/ ring
  conv_rhs => rhs; simp only [E2, e, mul_assoc, D]; simp only [← mul_sum, num_op (b _), r, sum_add_distrib, D, num_op a]
  --> ⊢ … = E2 (sp g) / 2 + (∑ x ∈ range (2 * MU), ∑ x_1 ∈ range (2 * MU), (if x % 2 = x_1 % 2 then h (x / 2) (x_1 / 2) else 0) * ((dot (2 * MU)) ((ann x) cv)) ((ann x_1) cv) + 7 * ((c - E) / 56) * (↑8 * ((dot (2 * MU)) cv) cv))
  simp only [element, E2, sp]; push_cast; ring
theorem E2_nn (f g : ℕ → ℝ) : 0 ≤ E2 (sp fun p q r s => f p*f q*(g r*g s)) := by
  have n (u : CI.Vec) : 0 ≤ dot (2*MU) u u := by rw [dot_apply]; /-> ⊢ 0 ≤ ∑ A ∈ (range (2 * MU)).powerset, u A * u A -/ exact sum_nonneg fun _ _ => mul_self_nonneg _
  have a x y := n (∑ p ∈ range (2*MU), ∑ r ∈ range (2*MU), (dl (p%2) x*dl (r%2) y*f (p/2)*g (r/2)) • ann r (ann p cv))
  --> a : ∀ (x y : ℕ), 0 ≤ ((dot (2 * MU)) (∑ p ∈ range (2 * MU), ∑ r ∈ range (2 * MU), (dl (p % 2) x * dl (r % 2) y * f (p / 2) * g (r / 2)) • (ann r) ((ann p) cv))) (∑ p ∈ range (2 * MU), ∑ r ∈ range (2 * MU), (dl (p % 2) x * dl (r % 2) y * f (p / 2) * g (r / 2)) • (ann r) ((ann p) cv))
  refine (add_nonneg (add_nonneg (a 0 0) (a 0 1)) (add_nonneg (a 1 0) (a 1 1))).trans_eq ?_
  simp only [E2, LinearMap.map_sum₂, LinearMap.map_smul₂]
  simp only [map_sum, map_smul, smul_eq_mul, mul_sum, ← sum_add_distrib]
  refine sum_congr rfl fun p _ => sum_comm.trans (sum_congr rfl fun q _ => sum_congr rfl fun r _ => sum_congr rfl fun s _ => ?_)
  --> p : ℕ;  x✝³ : p ∈ range (2 * MU);  q : ℕ;  x✝² : q ∈ range (2 * MU);  r : ℕ;  x✝¹ : r ∈ range (2 * MU)
  --> s : ℕ;  x✝ : s ∈ range (2 * MU)  ⊢ (long)
  have m := Nat.mod_two_eq_zero_or_one
  --> m : ∀ (n : ℕ), n % 2 = 0 ∨ n % 2 = 1  ⊢ (long)
  rcases m p with a | a <;> rcases m q with b | b <;> rcases m r with c | c <;> rcases m s with d | d <;> simp [sp,dl,a,b,c,d] <;> ring
end CN
end
end

-- Module Up
def Up.Facts : Prop :=
  (∀ «g» : ℕ, «g» < (4 : ℕ) → (∀ «i» : ℕ, «i» < (Numerics.«um» «g») → ((0 : ℝ) < (Numerics.«GW» «g» «i» «i»)))) ∧
  (∀ «r» : ℕ, «r» < Numerics.«MU» → (((Numerics.«ol» (1 : ℕ) «r») = (Numerics.«bn» (1 : ℕ) (Numerics.«og» (1 : ℕ) «r»))) ∧ (((Numerics.«ul» «r») < (Numerics.«um» (Numerics.«og» (1 : ℕ) «r»))) ∧ (∀ «s» : ℕ, «s» < Numerics.«MU» → ((«r» = «s») ∨ (((Numerics.«og» (1 : ℕ) «r») ≠ (Numerics.«og» (1 : ℕ) «s»)) ∨ ((Numerics.«ul» «r») ≠ (Numerics.«ul» «s»)))))))) ∧
  (((Numerics.«Utot» (0 : ℕ))) < (0 : ℝ)) ∧
  (∀ «k» : ℕ, «k» < ((Numerics.«kn» (3 : ℕ)) + (1 : ℕ)) → ((0 : ℝ) ≤ (Numerics.«kw» (3 : ℕ) «k»))) ∧
  True
section
noncomputable section
namespace CN
open QM Numerics Finset
open QM.CI
theorem vSq_eq (g a b) (ha : a < bn 1 g) (hb : b < bn 1 g) : vSq g a b = ip 1 (opr 1 0 g a) (opr 1 0 g b) :=
  pm_eq 1 1 0 1 0 vSg0 vSg1 vSg2 (fun _ _ _ _ => rfl) (fun _ _ _ _ => rfl) (fun _ _ _ _ => rfl) vSv (fun _ _ _ => rfl) vSp (fun _ _ _ => rfl) g a b ha hb
theorem vHq_eq (g a b) (ha : a < bn 1 g) (hb : b < bn 1 g) : vHq g a b = ip 1 (opr 1 0 g a) (opr 1 4 g b) :=
  pm_eq 1 1 0 1 4 vHg0 vHg1 vHg2 (fun _ _ _ _ => rfl) (fun _ _ _ _ => rfl) (fun _ _ _ _ => rfl) vHv (fun _ _ _ => rfl) vHp (fun _ _ _ => rfl) g a b ha hb
theorem vH_eq (p r) : vH p r = ip 1 (oo 1 0 CV p) (oo 1 4 CV r) := om_eq vHq_eq CV CV p r
theorem Ug0_eq (a b c d) : Ug0 a b c d = Uf0 a b c d := by
  unfold Ug0; dsimp only; split_ifs with h
  --> h : Uei 0 c d - Ust 0 (Uei 0 a b) < Uln 0 (Uei 0 a b) ∧ Ur0 ((32 * Uo0 (Uei 0 a b) + (Uei 0 c d - Ust 0 (Uei 0 a b))) / 32) = Uei 0 a b ∧ Uea 0 (Uei 0 a b) = a ∧ Ueb 0 (Uei 0 a b) = b ∧ Uea 0 (Ust 0 (Uei 0 a b) + (Uei 0 c d - Ust 0 (Uei 0 a b))) = c ∧ Ueb 0 (Ust 0 (Uei 0 a b) + (Uei 0 c d - Ust 0 (Uei 0 a b))) = d
  --> ⊢ Ut0 (32 * Uo0 (Uei 0 a b) + (Uei 0 c d - Ust 0 (Uei 0 a b))) = Uf0 a b c d
  · obtain ⟨h1,h2,h3,h4,h5,h6⟩ := h
    --> h1 : Uei 0 c d - Ust 0 (Uei 0 a b) < Uln 0 (Uei 0 a b)
    --> h2 : Ur0 ((32 * Uo0 (Uei 0 a b) + (Uei 0 c d - Ust 0 (Uei 0 a b))) / 32) = Uei 0 a b
    --> h3 : Uea 0 (Uei 0 a b) = a;  h4 : Ueb 0 (Uei 0 a b) = b
    --> h5 : Uea 0 (Ust 0 (Uei 0 a b) + (Uei 0 c d - Ust 0 (Uei 0 a b))) = c
    --> h6 : Ueb 0 (Ust 0 (Uei 0 a b) + (Uei 0 c d - Ust 0 (Uei 0 a b))) = d
    simp only [Ut0, h2, Nat.add_sub_cancel_left, h1, h3, h4, h5, h6, if_true]
  --> h : ¬(Uei 0 c d - Ust 0 (Uei 0 a b) < Uln 0 (Uei 0 a b) ∧ Ur0 ((32 * Uo0 (Uei 0 a b) + (Uei 0 c d - Ust 0 (Uei 0 a b))) / 32) = Uei 0 a b ∧ Uea 0 (Uei 0 a b) = a ∧ Ueb 0 (Uei 0 a b) = b ∧ Uea 0 (Ust 0 (Uei 0 a b) + (Uei 0 c d - Ust 0 (Uei 0 a b))) = c ∧ Ueb 0 (Ust 0 (Uei 0 a b) + (Uei 0 c d - Ust 0 (Uei 0 a b))) = d)
  --> ⊢ Uf0 a b c d = Uf0 a b c d
  · rfl
theorem Ug1_eq (a b c d) : Ug1 a b c d = Uf1 a b c d := …  -- left out, as it's much like another proof
theorem Ug2_eq (a b c d) : Ug2 a b c d = Uf2 a b c d := …  -- left out, as it's much like another proof
theorem Ug3_eq (a b c d) : Ug3 a b c d = Uf3 a b c d := …  -- left out, as it's much like another proof
theorem Ug4_eq (a b c d) : Ug4 a b c d = Uf4 a b c d := …  -- left out, as it's much like another proof
theorem Uer_eq (p q r s) : Uer p q r s = EE (1+2) (orb 1 CV p) (orb 1 CV q) (orb 1 CV r) (orb 1 CV s) := by
  have j (d x y k) : Uj d x y k = JJ 1 d (kt (1+2) k) x y := JJ_eq 1 d x y (kt_nn (1+2) k)
  have jz (d x y k) : Ujz d x y k = JJ 1 d (kt (1+2) k) x y := by
    unfold Ujz; split_ifs with h
    --> h : d < 2 ∧ (trow x + tcol x + trow y + tcol y) % 2 = 1  ⊢ 0 = JJ 1 d (kt (1 + 2) k) x y
    · have := JJ_zero h.1 h.2 1 (kt (1+2) k); rw [tx_row, tx_row] at this; /-> this : JJ 1 d (kt (1 + 2) k) x y = 0 -/ exact this.symm
    --> h : ¬(d < 2 ∧ (trow x + tcol x + trow y + tcol y) % 2 = 1)  ⊢ Uj d x y k = JJ 1 d (kt (1 + 2) k) x y
    · exact j ..
  have j' (d x y k) : Ujz d (trow (tx x y)) (tcol (tx x y)) k = JJ 1 d (kt (1+2) k) x y := by
    rw [jz, trow_tx, tcol_tx, maxmin _ (JJ_comm _ _ (kt_nn _ _))]
  have f0 (a b c d) : Uf0 a b c d = BB 1 a b c d := by
    simp only [Uf0, Uj0, Uj1, Uj2, j', BB, EP, EE_pr]; simp
  have f1 (a b c s) : Uf1 a b c s = TT 1 CV s (BB 1 a b c) := by
    simp only [Uf1, Ug0_eq, f0, maxmin _ (BB_r 1 a b), TT]; sc; /-> a✝ : x✝ ∈ range (ol 1 s)  ⊢ (if kk a b < kk c (4 * x✝ + og 1 s) then 0 else CV s x✝ * BB 1 a b c (4 * x✝ + og 1 s)) = CV s x✝ * BB 1 a b c (4 * x✝ + og 1 s) -/ split_ifs with h <;> simp [BB, th, h]
  have f2 (a b r s) : Uf2 a b r s = TT 1 CV r fun c => TT 1 CV s (BB 1 a b c) := by
    simp only [Uf2, Ug1_eq, f1]; rw [TT]; sc; split_ifs with h
    --> a✝ : x✝ ∈ range (ol 1 r);  h : kk a b < ky (4 * x✝ + og 1 r)
    --> ⊢ 0 = CV r x✝ * TT 1 CV s (BB 1 a b (4 * x✝ + og 1 r))
    · simp [TT, BB_zero h]
    --> a✝ : x✝ ∈ range (ol 1 r);  h : ¬kk a b < ky (4 * x✝ + og 1 r)
    --> ⊢ CV r x✝ * TT 1 CV s (BB 1 a b (4 * x✝ + og 1 r)) = CV r x✝ * TT 1 CV s (BB 1 a b (4 * x✝ + og 1 r))
    · rfl
  have f2' (a b r s) : Uf2 (max a b) (min a b) r s = Uf2 a b r s := maxmin (fun a b => Uf2 a b r s) (fun a b => by simp only [f2, BB_l _ a b]) a b
  have e0 (p q r s) : Ue0 p q r s = EE (1+2) (orb 1 CV p) (orb 1 CV q) (orb 1 CV r) (orb 1 CV s) := by
    simp only [Ue0, Ug4_eq, Uf4, Ug3_eq, Uf3, Ug2_eq, f2']; simp only [f2]; /-> ⊢ ((∑ x ∈ range (ol 1 p), CV p x * ∑ x_1 ∈ range (ol 1 q), CV q x_1 * TT 1 CV r fun c => TT 1 CV s (BB 1 (4 * x + og 1 p) (4 * x_1 + og 1 q) c)) + ∑ x ∈ range (ol 1 r), CV r x * ∑ x_1 ∈ range (ol 1 s), CV s x_1 * TT 1 CV p fun c => TT 1 CV q (BB 1 (4 * x + og 1 r) (4 * x_1 + og 1 s) c)) = … -/ exact TT_BB ..
  simp only [Uer, Ue1, e0]
  by_cases h : gx (og 1 p) (og 1 q) = gx (og 1 r) (og 1 s)
  --> h : gx (og 1 p) (og 1 q) = gx (og 1 r) (og 1 s)  ⊢ (long)
  · rw [if_pos h]; split_ifs <;> simp only [EE, mul_comm]
  --> h : ¬gx (og 1 p) (og 1 q) = gx (og 1 r) (og 1 s)  ⊢ (long)
  · rw [if_neg h, EE_zero h]
theorem Utot_eq : Utot 0 = ∑ j ∈ range (NE), Urow j := rfl
def uo (r : ℕ) := tru (orb 1 CV r)
@[fun_prop] theorem uo_t (r) : Trial (uo r) := tru_orb one_ne_zero ..
theorem uo_orb (h : Up.Facts) : Orbitals MU uo := by
  refine ⟨fun _ _ => uo_t _, fun i hi j hj => ?_⟩
  --> i : ℕ;  hi : i < MU;  j : ℕ;  hj : j < MU  ⊢ ∫ (y : Space), uo i y * uo j y = if i = j then 1 else 0
  obtain ⟨a,b,c⟩ := h.2.1 i hi; obtain ⟨d,e,-⟩ := h.2.1 j hj
  --> a : ol 1 i = bn 1 (og 1 i);  b : ul i < um (og 1 i)
  --> c : ∀ s < MU, i = s ∨ og 1 i ≠ og 1 s ∨ ul i ≠ ul s;  d : ol 1 j = bn 1 (og 1 j)
  --> e : ul j < um (og 1 j)
  by_cases k : og 1 i=og 1 j
  --> k : og 1 i = og 1 j
  · have := (orbitals_of_gramSchmidt (n := um (og 1 j)) (M := bn 1 (og 1 j)) (U := GU (og 1 j)) (fun p _ => tru_pr one_ne_zero (og 1 j) p) (vSq (og 1 j)) (Cr (og 1 j)) (GW (og 1 j)) (fun p hp q hq => by rw [ip_tru, vSq_eq _ _ _ hp hq, opr0, opr0]) (fun _ _ _ _ => by rw [GW]; rfl) (fun _ _ => by rw [GU]) (h.1 _ (og_lt ..))).overlap (ul i) (k ▸ b) (ul j) e
    --> this : ∫ (y : Space), combine (bn 1 (og 1 j)) (fun p => tru (pr 1 (og 1 j) p)) (GU (og 1 j)) (ul i) y * combine (bn 1 (og 1 j)) (fun p => tru (pr 1 (og 1 j) p)) (GU (og 1 j)) (ul j) y = if ul i = ul j then 1 else 0
    simp only [uo, tru_eq, a, d, CV, k]
    --> ⊢ ∫ (y : Space), (∑ x ∈ range (bn 1 (og 1 j)), GU (og 1 j) (ul i) x * tru (pr 1 (og 1 j) x) y) * ∑ a ∈ range (bn 1 (og 1 j)), GU (og 1 j) (ul j) a * tru (pr 1 (og 1 j) a) y = if i = j then 1 else 0
    exact this.trans (if_congr ⟨by have := c j hj; omega, congrArg _⟩ rfl rfl)
  --> k : ¬og 1 i = og 1 j
  · rw [uo, uo, ip_tru, ← oo0, ← oo0, om_zero k, if_neg fun e => k (by rw [e])]
@[fun_prop] theorem pot_w (o) : Weight (pot o) := (pot_s o).weight
@[fun_prop] theorem KS_w (o) : Weight (KS o) := (KS_s o).weight
def Su : Particles 8 := ⟨fun _ => 1, fun x => 42/1.1/1.00001+∑ i, pot 4 (x i)+∑ i, ∑ j ∈ Iio i, KS 3 (x i-x j), Sy.Allowed⟩
theorem Su_w : Weight Su.potential := by apply Slow.weight; unfold Su; dsimp only; /-> ⊢ Slow fun x => 42 / 1.1 / 1.00001 + ∑ i, pot 4 (x i) + ∑ i, ∑ j < i, KS 3 (x i - x j) -/ fun_prop
attribute [local irreducible] KS pot in
theorem Su_le (K : Kern.Facts) {ψ : Config 8 → ℝ} (h : Test ψ) : Sy.energy ψ ≤ 1.00001*Su.energy ψ := by
  have a (i : Fin 8) : ∫ x, vn (x i)*ψ x^2 ≤ ∫ x : Config 8, 1.00001*(pot 4 (x i)*ψ x^2) := by
    refine integral_mono_ae (by fun_prop) (by fun_prop) ?_
    --> ⊢ (fun x => vn (x i) * ψ x ^ 2) ≤ᵐ[volume] fun x => 1.00001 * (pot 4 (x i) * ψ x ^ 2)
    filter_upwards [ae_particle (volume.ae_ne cA) i, ae_particle (volume.ae_ne cB) i] with x a b
    --> x : Config 8;  a : x i ≠ cA;  b : x i ≠ cB  ⊢ vn (x i) * ψ x ^ 2 ≤ 1.00001 * (pot 4 (x i) * ψ x ^ 2)
    rw [← mul_assoc]; refine mul_le_mul_of_nonneg_right ?_ (sq_nonneg _)
    --> ⊢ vn (x i) ≤ 1.00001 * pot 4 (x i)
    have a := (kerns K (sub_ne_zero.2 a)).2.2.1; have b := (kerns K (sub_ne_zero.2 b)).2.2.1
    --> a : KS 1 (x i - cA) ≤ 1 / ‖x i - cA‖;  b : KS 1 (x i - cB) ≤ 1 / ‖x i - cB‖
    simp [pot,os,oA,oB,oq,vn] at a b ⊢; /-> a : KS 1 (x i - cA) ≤ ‖x i - cA‖⁻¹;  b : KS 1 (x i - cB) ≤ ‖x i - cB‖⁻¹  ⊢ -(7 * ‖x i - cA‖⁻¹) ≤ 1.00001 * (-(7 / 1.00001 * KS 1 (x i - cA)) - 6 / 1.00001 * KS 1 (x i - cB)) + 6 * ‖x i - cB‖⁻¹ -/ linarith
  have b (i j : Fin 8) (l : j ∈ Iio i) : ∫ x, 1/‖x i-x j‖*ψ x^2 ≤ 1.00001*(∫ x, KS 3 (x i-x j)*ψ x^2)+0.00000068*∫ x, gradSqOf i ψ x := by
    have n := (mem_Iio.1 l).ne'
    --> n : i ≠ j
    have : ∫ x, 1/‖x i-x j‖*ψ x^2 ≤ ∫ x, 1.00001*(KS 3 (x i-x j)*ψ x^2)+0.00000017*(1/‖x i-x j‖^2*ψ x^2) :=
      integral_mono_ae (by fun_prop) (by fun_prop) (ae_distinct.mono fun x hx => by linarith [mul_le_mul_of_nonneg_right (kerns K (sub_ne_zero.2 (hx i j n))).2.2.2 (sq_nonneg (ψ x))])
    revert this; isplit; intro; rename_i t; /-> t : ∫ (x : Config 8), 1 / ‖x i - x j‖ * ψ x ^ 2 ≤ (1.00001 * ∫ (a : Config 8), KS 3 (a i - a j) * ψ a ^ 2) + 17e-8 * ∫ (a : Config 8), 1 / ‖a i - a j‖ ^ 2 * ψ a ^ 2  ⊢ … ≤ (1.00001 * ∫ (a : Config 8), KS 3 (a i - a j) * ψ a ^ 2) + … -/ linarith only [t, hardy_pair h n]
  have c (i : Fin 8) : (∫ x, gradSqOf i ψ x)/2+(∫ x, vn (x i)*ψ x^2)+(∑ j ∈ Iio i, ∫ x, 1/‖x i-x j‖*ψ x^2) ≤ 1.00001*((∫ x, gradSqOf i ψ x)/2+(∫ x, pot 4 (x i)*ψ x^2)+∑ j ∈ Iio i, ∫ x, KS 3 (x i-x j)*ψ x^2) := by
    have b := sum_le_sum (b i); have a := a i
    --> b : ∑ i_1 < i, ∫ (x : Config 8), 1 / ‖x i - x i_1‖ * ψ x ^ 2 ≤ ∑ i_1 < i, ((1.00001 * ∫ (x : Config 8), KS 3 (x i - x i_1) * ψ x ^ 2) + …)
    --> a : ∫ (x : Config 8), vn (x i) * ψ x ^ 2 ≤ ∫ (x : Config 8), 1.00001 * (pot 4 (x i) * ψ x ^ 2)
    rw [integral_const_mul] at a; rw [sum_add_distrib, ← mul_sum, sum_const, Fin.card_Iio, nsmul_eq_mul] at b
    --> b : … ≤ (1.00001 * ∑ i_1 < i, …) + ↑↑i * (68e-8 * ∫ (x : Config 8), gradSqOf i ψ x)
    --> a : ∫ (x : Config 8), vn (x i) * ψ x ^ 2 ≤ 1.00001 * ∫ (a : Config 8), pot 4 (a i) * ψ a ^ 2
    have t : 0≤∫ x, gradSqOf i ψ x := integral_nonneg fun x => by unfold gradSqOf; /-> x : Config 8  ⊢ 0 x ≤ ∑ k, pd (unitOf i k) ψ x ^ 2 -/ positivity
    have : ((i:ℕ):ℝ)≤7 := by exact_mod_cast i.is_le
    linarith only [a, b, t, mul_le_mul_of_nonneg_right this t]
  have c := sum_le_sum (s := univ) fun i _ => c i
  --> c : ∑ i, (… + …) ≤ ∑ i, …
  simp only [← mul_sum, sum_add_distrib] at c
  --> c : (∑ x, (∫ (x_1 : Config 8), gradSqOf x ψ x_1) / 2 + ∑ x, ∫ (x_1 : Config 8), vn (x_1 x) * ψ x_1 ^ 2) + ∑ x, ∑ j < x, ∫ (x_1 : Config 8), 1 / ‖x_1 x - x_1 j‖ * ψ x_1 ^ 2 ≤ 1.00001 * ((∑ x, (∫ (x_1 : Config 8), gradSqOf x ψ x_1) / 2 + ∑ x, ∫ (x_1 : Config 8), pot 4 (x_1 x) * ψ x_1 ^ 2) + ∑ x, ∑ j < x, ∫ (x_1 : Config 8), KS 3 (x_1 x - x_1 j) * ψ x_1 ^ 2)
  rw [Sy_energy h, energy_eq Su_w h.trial]; simp only [Su, mul_one, add_mul, sum_mul]; isplit; linarith only [c]
def mn (u : ℕ) (x : Space) := ∏ d : Fin 3, x d^me u d
@[fun_prop] theorem mn_s (u) : Slow (mn u) := by unfold mn; /-> ⊢ Slow fun x => ∏ d, x.ofLp d ^ me u ↑d -/ fun_prop
theorem M1_eq (s u d x) : M1 s (me u d) d x = ∫ y, cut s y*(PP 1 d x y*y^me u d) := by
  refine (PG_int (s := s) (n := pn 1 d x) (c := pc 1 d x) (N := 3) (C := dl (me u d)) (a := pa 1 d x) (b := pb 1 d x) (k := pk 1 d x) (a' := 0) (b' := 0) (k' := 0) (by simp [pa_pos])).symm.trans ?_
  --> ⊢ ∫ (x_1 : ℝ), cut s x_1 * (PG (pn 1 d x) (pc 1 d x) (pa 1 d x) (pb 1 d x) (pk 1 d x) x_1 * PG 3 (dl (me u d)) 0 0 0 x_1) = …
  ic y; congr 2; rw [PG, dl_sum (by unfold me; split_ifs <;> omega)]; /-> y : ℝ  ⊢ y ^ me u d * ex 0 0 0 y = y ^ me u d -/ simp [ex]
theorem MO_eq (s u p q) : MO s u p q = ∫ x, mn u x*(ct s x*orb 1 CV p x*orb 1 CV q x) := by
  have e g a h b : M2 s u g a h b = ∫ x, mn u x*(ct s x*pr 1 g a x*pr 1 h b x) := by
    have := sep_int fun d x => cut (if d=0 then s else 0) x*(PP 1 d (tx (px 1 d g a) (px 1 d h b)) x*x^me u d)
    --> this : ∫ (x : Space), ∏ k, cut (if k = 0 then s else 0) (x.ofLp k) * (PP 1 (↑k) (tx (px 1 (↑k) g a) (px 1 (↑k) h b)) (x.ofLp k) * x.ofLp k ^ me u ↑k) = ∏ k, ∫ (x : ℝ), cut (if k = 0 then s else 0) x * (PP 1 (↑k) (tx (px 1 (↑k) g a) (px 1 (↑k) h b)) x * x ^ me u ↑k)
    simp [Fin.prod_univ_three] at this
    simp only [M2, M1_eq, cut0, one_mul, ← this]
    --> ⊢ ∫ (x : Space), cut s (x.ofLp 0) * (PP 1 0 (tx (px 1 0 g a) (px 1 0 h b)) (x.ofLp 0) * x.ofLp 0 ^ me u 0) * (PP 1 1 (tx (px 1 1 g a) (px 1 1 h b)) (x.ofLp 1) * x.ofLp 1 ^ me u 1) * (PP 1 2 (tx (px 1 2 g a) (px 1 2 h b)) (x.ofLp 2) * x.ofLp 2 ^ me u 2) = …
    ic x; simp [mn, ct, pr, PP_eq, Fin.prod_univ_three]; ring
  trans ∫ x, ∑ a ∈ range (ol 1 p), ∑ b ∈ range (ol 1 q), CV p a*CV q b*(mn u x*(ct s x*pr 1 (og 1 p) a x*pr 1 (og 1 q) b x))
  --> ⊢ MO s u p q = ∫ (x : Space), ∑ a ∈ range (ol 1 p), ∑ b ∈ range (ol 1 q), CV p a * CV q b * (mn u x * (ct s x * pr 1 (og 1 p) a x * pr 1 (og 1 q) b x))
  · isplit; simp only [MO, M3, e, mul_sum]; sc; /-> a✝¹ : x✝¹ ∈ range (ol 1 p);  a✝ : x✝ ∈ range (ol 1 q)  ⊢ CV p x✝¹ * ((∫ (x : Space), mn u x * (ct s x * pr 1 (og 1 p) x✝¹ x * pr 1 (og 1 q) x✝ x)) * CV q x✝) = CV p x✝¹ * CV q x✝ * ∫ (a : Space), mn u a * (ct s a * pr 1 (og 1 p) x✝¹ a * pr 1 (og 1 q) x✝ a) -/ ring
  --> ⊢ ∫ (x : Space), ∑ a ∈ range (ol 1 p), ∑ b ∈ range (ol 1 q), CV p a * CV q b * (mn u x * (ct s x * pr 1 (og 1 p) a x * pr 1 (og 1 q) b x)) = …
  ic x; rw [mul_assoc, orb, orb, sum_mul_sum]; simp only [mul_sum]; sc; /-> x : Space;  a✝¹ : x✝¹ ∈ range (ol 1 p);  a✝ : x✝ ∈ range (ol 1 q)  ⊢ CV p x✝¹ * CV q x✝ * (mn u x * (ct s x * pr 1 (og 1 p) x✝¹ x * pr 1 (og 1 q) x✝ x)) = mn u x * (ct s x * (CV p x✝¹ * pr 1 (og 1 p) x✝¹ x * (CV q x✝ * pr 1 (og 1 q) x✝ x))) -/ ring
def KD (x : Space) := KS 3 x-(qA-qB*‖x‖^2)
theorem KD_s : Slow KD := by unfold KD; /-> ⊢ Slow fun x => KS 3 x - (qA - qB * ‖x‖ ^ 2) -/ fun_prop
theorem KD_nn (h : ∀ k < kn 3+1, 0 ≤ kw 3 k) (x) : 0≤KD x := by
  simp only [KD, KS, KG, qA, qB, sum_mul, ← sum_sub_distrib]; refine sum_nonneg fun k hk => ?_
  --> k : ℕ;  hk : k ∈ range (kn 3 + 1)
  --> ⊢ 0 ≤ kw 3 k * Real.exp (-kt 3 k * ‖x‖ ^ 2) - (kw 3 k * Real.exp (-kt 3 k * 2.25) * (1 + kt 3 k * 2.25) - kw 3 k * Real.exp (-kt 3 k * 2.25) * kt 3 k * ‖x‖ ^ 2)
  have := mul_le_mul_of_nonneg_left (Real.add_one_le_exp (-kt 3 k*‖x‖^2- -kt 3 k*2.25)) (Real.exp_pos (-kt 3 k*2.25)).le
  --> this : Real.exp (-kt 3 k * 2.25) * (-kt 3 k * ‖x‖ ^ 2 - -kt 3 k * 2.25 + 1) ≤ Real.exp (-kt 3 k * 2.25) * Real.exp (-kt 3 k * ‖x‖ ^ 2 - -kt 3 k * 2.25)
  rw [← Real.exp_add, add_sub_cancel] at this
  --> this : Real.exp (-kt 3 k * 2.25) * (-kt 3 k * ‖x‖ ^ 2 - -kt 3 k * 2.25 + 1) ≤ Real.exp (-kt 3 k * ‖x‖ ^ 2)
  linarith [mul_le_mul_of_nonneg_left this (h k (mem_range.1 hk))]
def ED (a b c d : Space → ℝ) := ∫ x, ∫ y, (a x*b x)*(c y*d y)*KD (x-y)
theorem ED_eq {f : ℕ → Space → ℝ} {z} (h : ∀ p, Trial (f p)) (e : ∀ p q x, ct z x*orb 1 CV p x*orb 1 CV q x = f p x*f q x) (p q r s) : ED (f p) (f q) (f r) (f s) = EE 3 (f p) (f q) (f r) (f s)-QQ z p q r s := by
  have R p q := (h p).rapid.mul_slow (h q).slow
  --> R : ∀ (p q : ℕ), Rapid fun x => f p x * f q x
  let l u (x : Space) := if u=0 then qA*mn 0 x-qB*(mn 4 x+mn 5 x+mn 6 x) else if u<4 then 2*qB*mn u x else -qB*mn 0 x
  have S u : Slow (l u) := by unfold l; /-> ⊢ Slow fun x => if u = 0 then qA * mn 0 x - qB * (mn 4 x + mn 5 x + mn 6 x) else if u < 4 then 2 * qB * mn u x else -qB * mn 0 x -/ fun_prop
  have L u : ML z u r s = ∫ x, l u x*(f r x*f s x) := by
    simp only [ML, MO_eq, e, l]; split_ifs <;> simp only [sub_mul, add_mul, mul_assoc] <;> isplit
  have I u := ((R p q).slow_mul (mn_s u)).integrable.mul_prod ((R r s).slow_mul (S u)).integrable
  --> I : ∀ (u : ℕ), Integrable (fun z => mn u z.1 * (f p z.1 * f q z.1) * (l u z.2 * (f r z.2 * f s z.2))) (volume.prod volume)
  have J := pint (R p q) (R r s) (KS_s 3)
  --> J : Integrable (fun z => f p z.1 * f q z.1 * (f r z.2 * f s z.2) * KS 3 (z.1 - z.2)) (volume.prod volume)
  simp only [QQ, L, MO_eq, e, ← integral_prod_mul]
  --> ⊢ ED (f p) (f q) (f r) (f s) = EE 3 (f p) (f q) (f r) (f s) - ∑ x ∈ range 7, ∫ (z : Space × Space), mn x z.1 * (f p z.1 * f q z.1) * (l x z.2 * (f r z.2 * f s z.2)) ∂volume.prod volume
  rw [ED, EE, ← integral_prod _ J, ← integral_prod _ (pint (R p q) (R r s) KD_s), ← integral_finsetSum _ fun u _ => I u, ← integral_sub J (integrable_finsetSum _ fun u _ => I u)]
  --> ⊢ ∫ (z : Space × Space), f p z.1 * f q z.1 * (f r z.2 * f s z.2) * KD (z.1 - z.2) ∂volume.prod volume = ∫ (a : Space × Space), f p a.1 * f q a.1 * (f r a.2 * f s a.2) * KS 3 (a.1 - a.2) - ∑ i ∈ range 7, mn i a.1 * (f p a.1 * f q a.1) * (l i a.2 * (f r a.2 * f s a.2)) ∂volume.prod volume
  ic x; simp [KD, EuclideanSpace.real_norm_sq_eq, Fin.sum_univ_three, Fin.prod_univ_three, sum_range_succ, l, mn, me]; /-> x : Space × Space  ⊢ (long) -/ ring
theorem E2_int {f : ℕ → Space → ℝ} (h : ∀ p, Trial (f p)) : Integrable (fun z : Space×Space => E2 (sp fun p q r s => f p z.1*f q z.1*(f r z.2*f s z.2)*KD (z.1-z.2))) (volume.prod volume) ∧ E2 (sp fun p q r s => ED (f p) (f q) (f r) (f s)) = ∫ z : Space×Space, E2 (sp fun p q r s => f p z.1*f q z.1*(f r z.2*f s z.2)*KD (z.1-z.2)) ∂volume.prod volume := by
  let P (F : Space×Space → ℝ) (c : ℝ) := Integrable F (volume.prod volume) ∧ c = ∫ z, F z ∂volume.prod volume
  have S (F : ℕ → Space×Space → ℝ) (c : ℕ → ℝ) (h : ∀ i, P (F i) (c i)) : P (fun z => ∑ i ∈ range (2*MU), F i z) (∑ i ∈ range (2*MU), c i) :=
    ⟨integrable_finsetSum _ fun i _ => (h i).1, by rw [integral_finsetSum _ fun i _ => (h i).1]; /-> F : ℕ → Space × Space → ℝ;  c : ℕ → ℝ;  h : ∀ (i : ℕ), P (F i) (c i)  ⊢ ∑ i ∈ range (2 * MU), c i = ∑ i ∈ range (2 * MU), ∫ (a : Space × Space), F i a ∂volume.prod volume -/ exact sum_congr rfl fun i _ => (h i).2⟩
  refine S _ _ fun p => S _ _ fun q => S _ _ fun r => S _ _ fun s => ?_
  --> p q r s : ℕ
  --> ⊢ P (fun z => sp (fun p q r s => …) p q r s * ((dot (2 * MU)) ((ann r) ((ann p) cv))) ((ann s) ((ann q) cv))) (sp (fun p q r s => ED (f p) (f q) (f r) (f s)) p q r s * ((dot (2 * MU)) ((ann r) ((ann p) cv))) ((ann s) ((ann q) cv)))
  have I := pint ((h (p/2)).rapid.mul_slow (h (q/2)).slow) ((h (r/2)).rapid.mul_slow (h (s/2)).slow) KD_s
  --> I : Integrable (fun z => f (p / 2) z.1 * f (q / 2) z.1 * (f (r / 2) z.2 * f (s / 2) z.2) * KD (z.1 - z.2)) (volume.prod volume)
  simp only [sp]; split_ifs
  --> h✝ : p % 2 = q % 2 ∧ r % 2 = s % 2
  --> ⊢ P (fun z => f (p / 2) z.1 * f (q / 2) z.1 * (f (r / 2) z.2 * f (s / 2) z.2) * KD (z.1 - z.2) * …) (ED (f (p / 2)) (f (q / 2)) (f (r / 2)) (f (s / 2)) * …)
  · exact ⟨I.mul_const _, by rw [integral_mul_const, integral_prod _ I]; /-> ⊢ … * … = (∫ (x : Space) (y : Space), f (p / 2) (x, y).1 * f (q / 2) (x, y).1 * (f (r / 2) (x, y).2 * f (s / 2) (x, y).2) * KD ((x, y).1 - (x, y).2)) * ((dot (2 * MU)) ((ann r) ((ann p) cv))) ((ann s) ((ann q) cv)) -/ rfl⟩
  --> h✝ : ¬(p % 2 = q % 2 ∧ r % 2 = s % 2)  ⊢ P (fun z => 0 * …) (0 * …)
  · simp [P]
theorem E2_mul (g : ℕ → ℕ → ℕ → ℕ → ℝ) (c) : E2 (sp fun p q r s => g p q r s*c) = E2 (sp g)*c := by
  simp only [E2, sum_mul, sp]; sc; split_ifs <;> ring
theorem E2_le (k : ∀ x, 0≤KD x) : E2 (sp fun p q r s => ED (uo p) (uo q) (uo r) (uo s)) ≤ E2 (sp fun p q r s => ED (orb 1 CV p) (orb 1 CV q) (orb 1 CV r) (orb 1 CV s)) := by
  obtain ⟨a,b⟩ := E2_int uo_t; obtain ⟨c,d⟩ := E2_int (orb_t 1 CV)
  --> a : Integrable (fun z => E2 (sp fun p q r s => uo p z.1 * uo q z.1 * (uo r z.2 * uo s z.2) * KD (z.1 - z.2))) (volume.prod volume)
  --> b : E2 (sp fun p q r s => ED (uo p) (uo q) (uo r) (uo s)) = ∫ (z : Space × Space), E2 (sp fun p q r s => uo p z.1 * uo q z.1 * (uo r z.2 * uo s z.2) * KD (z.1 - z.2)) ∂volume.prod volume
  --> c : Integrable (fun z => E2 (sp fun p q r s => orb 1 CV p z.1 * orb 1 CV q z.1 * (orb 1 CV r z.2 * orb 1 CV s z.2) * KD (z.1 - z.2))) (volume.prod volume)
  --> d : E2 (sp fun p q r s => ED (orb 1 CV p) (orb 1 CV q) (orb 1 CV r) (orb 1 CV s)) = ∫ (z : Space × Space), E2 (sp fun p q r s => orb 1 CV p z.1 * orb 1 CV q z.1 * (orb 1 CV r z.2 * orb 1 CV s z.2) * KD (z.1 - z.2)) ∂volume.prod volume
  rw [b,d]
  --> ⊢ ∫ (z : Space × Space), E2 (sp fun p q r s => uo p z.1 * uo q z.1 * (uo r z.2 * uo s z.2) * KD (z.1 - z.2)) ∂volume.prod volume ≤ ∫ (z : Space × Space), E2 (sp fun p q r s => orb 1 CV p z.1 * orb 1 CV q z.1 * (orb 1 CV r z.2 * orb 1 CV s z.2) * KD (z.1 - z.2)) ∂volume.prod volume
  refine integral_mono a c fun z => ?_
  --> z : Space × Space
  --> ⊢ E2 (sp fun p q r s => uo p z.1 * uo q z.1 * (uo r z.2 * uo s z.2) * KD (z.1 - z.2)) ≤ E2 (sp fun p q r s => orb 1 CV p z.1 * orb 1 CV q z.1 * (orb 1 CV r z.2 * orb 1 CV s z.2) * KD (z.1 - z.2))
  simp only [E2_mul _ (KD _)]; refine mul_le_mul_of_nonneg_right ?_ (k _)
  --> ⊢ E2 (sp fun p q r s => …) ≤ E2 (sp fun p q r s => …)
  have z0 : E2 (sp fun _ _ _ _ => 0) = 0 := by simp [E2,sp]
  --> z0 : E2 (sp fun x x_1 x_2 x_3 => 0) = 0
  have := E2_nn (orb 1 CV · z.1) (orb 1 CV · z.2)
  --> this : 0 ≤ E2 (sp fun p q r s => orb 1 CV p z.1 * orb 1 CV q z.1 * (orb 1 CV r z.2 * orb 1 CV s z.2))
  by_cases x : |z.1 0|<1.1 <;> by_cases y : |z.2 0|<1.1 <;> simp [uo,tru,ct,cut,x,y,z0,this]
def wv := wave 8 4 (2*MU) (·%2) (fun p => uo (p/2)) cv
theorem wv_ins (x) (h : wv x≠0) (i) : x i ∈ region := by
  by_contra n; refine h (sum_eq_zero fun A _ => ?_)
  --> n : x i ∉ region;  A : Listed 8 4 (2 * MU) fun x => x % 2;  x✝ : A ∈ univ
  --> ⊢ cv ↑A * ket ⋯.choose ↑A * slater 4 (fun i => (fun p => uo (p / 2)) (⋯.choose i)) x = 0
  rw [slater, Matrix.det_eq_zero_of_row_eq_zero i fun j => by simp [uo, tru_ins _ _ n]]; /-> ⊢ cv ↑A * ket ⋯.choose ↑A * (0 / √(Slater.count 8 4)) = 0 -/ simp
theorem upper (K : Kern.Facts) (D : Dets.Facts) (h : Up.Facts) : Regular Sy ∧ Sy.groundEnergy<UB := by
  have O : CI.SpinOrbitals (2*MU) (·%2) fun p => uo (p/2) := CI.SpinOrbitals.interleave (φ := fun _ => uo) fun _ _ => uo_orb h
  have A : Admits Sy.Allowed wv := admits_confined (trial_wave O) pauli_wave wv_ins
  have T : TwoBody Su.potential (42/1.1/1.00001) (pot 4) fun x y => KS 3 (x-y) := ⟨fun _ => rfl, KS_comm 3, (pot_s 4).weight, fun _ _ _ => Slow.weight (by fun_prop)⟩
  have e : form Su wv wv = _ := element_wave (elements_form (S := Su) (fun _ => rfl) T) O rfl (cv_mem D) (cv_mem D)
  --> e : form Su wv wv = element (2 * MU) (fun x => x % 2) (42 / 1.1 / 1.00001) (fun p q => form₁ (pot 4) (uo (p / 2)) (uo (q / 2))) (fun p q r s => ∫ (y : Space) (z : Space), (uo (p / 2) * uo (q / 2)) y * (uo (r / 2) * uo (s / 2)) z * KS 3 (y - z)) cv cv
  have n : ∫ x, wv x*wv x = _ := overlap_wave O rfl (cv_mem D) (cv_mem D)
  --> n : ∫ (x : Config 8), wv x * wv x = ((dot (2 * MU)) cv) cv
  have H p q : form₁ (pot 4) (uo p) (uo q) = vH q p := by
    rw [uo, green_tru (by simp) _ _ _ (uo_t q) (tru_ins _), uo, ip_tru', ip_comm, vH_eq, oo0]
  simp only [H, form_self] at e; simp only [← sq] at n
  --> e : Su.energy wv = element (2 * MU) (fun x => x % 2) (42 / 1.1 / 1.00001) (fun p q => vH (q / 2) (p / 2)) … cv cv
  --> n : ∫ (x : Config 8), wv x ^ 2 = ((dot (2 * MU)) cv) cv
  have l := E2_le (KD_nn h.2.2.2.1)
  --> l : E2 (sp fun p q r s => ED (uo p) (uo q) (uo r) (uo s)) ≤ E2 (sp fun p q r s => ED (orb 1 CV p) (orb 1 CV q) (orb 1 CV r) (orb 1 CV s))
  simp only [ED_eq (z := 0) (orb_t 1 CV) (by simp), ED_eq (z := 1) uo_t (fun p q x => by unfold uo tru; linear_combination -orb 1 CV p x*orb 1 CV q x*ct_ct 1 x)] at l
  --> l : E2 (sp fun p q r s => EE 3 (uo p) (uo q) (uo r) (uo s) - QQ 1 p q r s) ≤ E2 (sp fun p q r s => EE 3 (orb 1 CV p) (orb 1 CV q) (orb 1 CV r) (orb 1 CV s) - QQ 0 p q r s)
  have gg p q r s : Ugg p q r s=Ugf p q r s := by unfold Ugg Ugt; /-> ⊢ (if gx (og 1 p) (og 1 q) = gx (og 1 r) (og 1 s) then if gx (og 1 p) (og 1 q) = gx (og 1 r) (og 1 s) then Ugf p q r s else 0 else Ugf p q r s) = Ugf p q r s -/ split_ifs <;> rfl
  have q := (congrArg (·-UB/1.00001*dot (2*MU) cv cv) e).trans (elem_eq D _ _ (fun p q => vH q p) fun p q r s => EE 3 (uo p) (uo q) (uo r) (uo s))
  --> q : Su.energy wv - UB / 1.00001 * ((dot (2 * MU)) cv) cv = E2 (sp fun p q r s => EE 3 (uo p) (uo q) (uo r) (uo s)) / 2 + E2 (sp fun p q r s => dl r s * (vH q p / 7 + dl p q * ((42 / 1.1 / 1.00001 - UB / 1.00001) / 56)))
  have u : E2 (sp Ugg)<0 := ((E2_eq D _).trans Utot_eq.symm).trans_lt h.2.2.1
  have v : E2 (sp Ugg) = (E2 (sp fun p q r s => EE 3 (orb 1 CV p) (orb 1 CV q) (orb 1 CV r) (orb 1 CV s)-QQ 0 p q r s)-E2 (sp fun p q r s => EE 3 (uo p) (uo q) (uo r) (uo s)-QQ 1 p q r s)+E2 (sp fun p q r s => EE 3 (uo p) (uo q) (uo r) (uo s)))/2+E2 (sp fun p q r s => dl r s*(vH q p/7+dl p q*((42/1.1/1.00001-UB/1.00001)/56))) := by
    simp only [E2, sum_div, ← sum_sub_distrib, ← sum_add_distrib]; sc; simp only [sp, gg, Ugf, Uer_eq, dl]; /-> x✝³ : ℕ;  a✝³ : x✝³ ∈ range (2 * MU);  x✝² : ℕ;  a✝² : x✝² ∈ range (2 * MU);  x✝¹ : ℕ;  a✝¹ : x✝¹ ∈ range (2 * MU);  x✝ : ℕ;  a✝ : x✝ ∈ range (2 * MU)  ⊢ (long) -/ split_ifs <;> ring
  have B E (k : AtLeast Sy E) : E*(∫ x, wv x^2)<UB*∫ x, wv x^2 := by
    have := AtLeast.admits (S := Su) (E := E/1.00001) (fun ψ t a => by rw [div_mul_eq_mul_div, div_le_iff₀' (by norm_num)]; exact (k ψ t a).trans (Su_le K t)) Su_w A
    --> this : E / 1.00001 * ∫ (x : Config 8), wv x ^ 2 ≤ Su.energy wv
    rw [n] at this ⊢; beta_reduce at q
    --> this : E / 1.00001 * ((dot (2 * MU)) cv) cv ≤ Su.energy wv
    --> ⊢ E * ((dot (2 * MU)) cv) cv < UB * ((dot (2 * MU)) cv) cv
    have z : E/1.00001*dot (2*MU) cv cv<UB/1.00001*dot (2*MU) cv cv := by linarith only [this,q,u,v,l]
    rwa [div_mul_eq_mul_div, div_mul_eq_mul_div, div_lt_div_iff_of_pos_right (by norm_num)] at z
  have R := regular_molecule 8 4 nuclei
  --> R : Regular (molecule 8 4 nuclei)
  obtain ⟨E,b⟩ := R.bounded
  --> E : ℝ;  b : AtLeast (molecule 8 4 nuclei) E
  have pos : 0<∫ x, wv x^2 := lt_of_le_of_ne (by positivity) fun z => by simpa [← z] using B E fun ψ t a => b ψ t a.1
  have R : Regular Sy := R.restrict A pos fun t f g _ _ a b x k => by
    --> t : ℝ;  f g : Config 8 → ℝ;  x✝¹ : Test f;  x✝ : Test g
    --> a : ∀ (x : Fin 8 → Space), f x ≠ 0 → ∀ (i : Fin 8), x i ∈ region
    --> b : ∀ (x : Fin 8 → Space), g x ≠ 0 → ∀ (i : Fin 8), x i ∈ region;  x : Fin 8 → Space
    --> k : (fun x => t * f x + g x) x ≠ 0  ⊢ ∀ (i : Fin 8), x i ∈ region
    by_cases z : f x=0
    --> z : f x = 0
    · exact b x (by simpa [z] using k)
    --> z : ¬f x = 0
    · exact a x z
  exact ⟨R, lt_of_mul_lt_mul_right (B _ (R.le_groundEnergy_iff.1 le_rfl)) pos.le⟩
end CN
end
end

-- Module Many
def Many.Facts : Prop :=
  (∀ «t» : ℕ, «t» < (3 : ℕ) → (∀ «g» : ℕ, «g» < (4 : ℕ) → (Numerics.psd (Numerics.«xn» «t» «g») fun «i» «j» : ℕ => (Numerics.«XD» «t» «g» «i» «j»)))) ∧
  ((Numerics.psd Numerics.«MM» fun «p» «q» : ℕ => (Numerics.«XA» «p» «q»)) ∧ ((Numerics.psd Numerics.«MM» fun «p» «q» : ℕ => (Numerics.«XB» «p» «q»)) ∧ ((0 : ℝ) ≤ (Numerics.«xN»)))) ∧
  True
section
noncomputable section
namespace CN
open QM Numerics Finset
abbrev F4 := ℕ → ℕ → ℕ → ℕ → ℝ
def S4 (f : F4) := ∑ p ∈ range (MM), ∑ q ∈ range (MM), ∑ r ∈ range (MM), ∑ s ∈ range (MM), f p q r s
theorem s12 (f : F4) : S4 f = S4 fun p q r s => f q p r s := sum_comm
theorem s23 (f : F4) : S4 f = S4 fun p q r s => f p r q s := sum_congr rfl fun _ _ => sum_comm
theorem s34 (f : F4) : S4 f = S4 fun p q r s => f p q s r := sum_congr rfl fun _ _ => sum_congr rfl fun _ _ => sum_comm
theorem S4_add (f g : F4) : S4 f+S4 g = S4 fun p q r s => f p q r s+g p q r s := by simp only [S4, sum_add_distrib]
theorem S4_nn (f g : F4) (h : 0≤S4 f) (e : ∀ p q r s, g p q r s=f p q r s) : 0≤S4 g := by simpa only [S4,e] using h
theorem S4_prod (f : F4) : S4 f = ∑ a ∈ range MM ×ˢ range MM, ∑ b ∈ range MM ×ˢ range MM, f a.1 a.2 b.1 b.2 := by simp only [S4, sum_product]
theorem XX_nn (h : Many.Facts) (t) (ht : t<3) (v : ℕ → ℕ → Fock) : 0 ≤ S4 fun p q r s => XX t p q r s*inner ℝ (v p q) (v r s) := by
  have := sum_nonneg (s := range 4) fun g hg => Fock.sum_inner_nonneg (h.1 t ht g (mem_range.1 hg)) fun i => ∑ a ∈ range MM ×ˢ range MM, (dl (gp a.1 a.2) g*dl (xi t a.1 a.2) i) • v a.1 a.2
  --> this : 0 ≤ ∑ i ∈ range 4, ∑ i_1 ∈ range (xn t i), ∑ j ∈ range (xn t i), XD t i i_1 j * inner ℝ (∑ a ∈ range MM ×ˢ range MM, (dl (gp a.1 a.2) i * dl (xi t a.1 a.2) i_1) • v a.1 a.2) (∑ a ∈ range MM ×ˢ range MM, (dl (gp a.1 a.2) i * dl (xi t a.1 a.2) j) • v a.1 a.2)
  refine this.trans_eq ?_
  --> ⊢ ∑ i ∈ range 4, ∑ i_1 ∈ range (xn t i), ∑ j ∈ range (xn t i), XD t i i_1 j * inner ℝ (∑ a ∈ range MM ×ˢ range MM, (dl (gp a.1 a.2) i * dl (xi t a.1 a.2) i_1) • v a.1 a.2) (∑ a ∈ range MM ×ˢ range MM, (dl (gp a.1 a.2) i * dl (xi t a.1 a.2) j) • v a.1 a.2) = …
  rw [S4_prod]; generalize range MM ×ˢ range MM = T
  --> T : Finset (ℕ × ℕ)
  --> ⊢ ∑ i ∈ range 4, ∑ i_1 ∈ range (xn t i), ∑ j ∈ range (xn t i), XD t i i_1 j * inner ℝ (∑ a ∈ T, …) (∑ a ∈ T, …) = ∑ a ∈ T, ∑ b ∈ T, XX t a.1 a.2 b.1 b.2 * inner ℝ (v a.1 a.2) (v b.1 b.2)
  simp only [sum_inner]; simp only [inner_sum, mul_sum, sum_comm (s := range _) (t := T), real_inner_smul_left, real_inner_smul_right]
  --> ⊢ ∑ x ∈ T, ∑ y ∈ T, ∑ x_1 ∈ range 4, ∑ x_2 ∈ range (xn t x_1), ∑ x_3 ∈ range (xn t x_1), XD t x_1 x_2 x_3 * (dl (gp y.1 y.2) x_1 * dl (xi t y.1 y.2) x_3 * (dl (gp x.1 x.2) x_1 * dl (xi t x.1 x.2) x_2 * inner ℝ (v x.1 x.2) (v y.1 y.2))) = …
  refine sum_congr rfl fun a _ => sum_congr rfl fun b _ => ?_
  --> a : ℕ × ℕ;  x✝¹ : a ∈ T;  b : ℕ × ℕ;  x✝ : b ∈ T
  --> ⊢ ∑ x ∈ range 4, ∑ x_1 ∈ range (xn t x), ∑ x_2 ∈ range (xn t x), XD t x x_1 x_2 * (dl (gp b.1 b.2) x * dl (xi t b.1 b.2) x_2 * (dl (gp a.1 a.2) x * dl (xi t a.1 a.2) x_1 * inner ℝ (v a.1 a.2) (v b.1 b.2))) = …
  rw [sum_eq_single_of_mem (gp a.1 a.2) (by simp [gp,gx]; omega) (fun g _ n => by simp [dl, n.symm]), XX]
  by_cases e : gp a.1 a.2=gp b.1 b.2
  --> e : gp a.1 a.2 = gp b.1 b.2  ⊢ (long)
  · simp [dl,e]; /-> ⊢ (if xi t a.1 a.2 < xn t (gp b.1 b.2) then if xi t b.1 b.2 < xn t (gp b.1 b.2) then XD t (gp b.1 b.2) (xi t a.1 a.2) (xi t b.1 b.2) * inner ℝ (v a.1 a.2) (v b.1 b.2) else 0 else 0) = if xi t a.1 a.2 < xn t (gp b.1 b.2) ∧ xi t b.1 b.2 < xn t (gp b.1 b.2) then XD t (gp b.1 b.2) (xi t a.1 a.2) (xi t b.1 b.2) * inner ℝ (v a.1 a.2) (v b.1 b.2) else 0 -/ split_ifs <;> simp_all
  --> e : ¬gp a.1 a.2 = gp b.1 b.2  ⊢ (long)
  · simp [dl,e,Ne.symm e]
variable (m : SpinOrbitals (·%2) (spinCount 8 4))
def g1 (p q : ℕ) := m.γ (2*p) (2*q)+m.γ (2*p+1) (2*q+1)
def g2 (p q r s : ℕ) := m.Γ (2*p) (2*q) (2*r) (2*s)+m.Γ (2*p) (2*q+1) (2*r) (2*s+1)+m.Γ (2*p+1) (2*q) (2*r+1) (2*s)+m.Γ (2*p+1) (2*q+1) (2*r+1) (2*s+1)
open SpinOrbitals (δ)
theorem d00 (p q) : δ (2*p) (2*q) = dl p q := by simp [δ,dl]
theorem d11 (p q) : δ (2*p+1) (2*q+1) = dl p q := by simp [δ,dl]
theorem d01 (p q) : δ (2*p) (2*q+1) = 0 := if_neg (by omega)
theorem d10 (p q) : δ (2*p+1) (2*q) = 0 := if_neg (by omega)
theorem swr (p q r s) : m.Γ p q r s = -m.Γ p q s r := by rw [SpinOrbitals.Γ, m.aa s r, inner_neg_right]; rfl
theorem g2_swap (p q r s) : g2 m p q r s = g2 m q p s r := by
  have this (p q r s) : m.Γ p q r s = m.Γ q p s r := by rw [SpinOrbitals.Γ, m.aa s r, m.aa q p, inner_neg_neg]; /-> ⊢ inner ℝ ((m.a p) ((m.a q) m.Ψ)) ((m.a r) ((m.a s) m.Ψ)) = m.Γ q p s r -/ rfl
  simp only [g2, this (2*p) _ _ _, this (2*p+1) _ _ _]; /-> ⊢ m.Γ (2 * q) (2 * p) (2 * s) (2 * r) + m.Γ (2 * q + 1) (2 * p) (2 * s + 1) (2 * r) + m.Γ (2 * q) (2 * p + 1) (2 * s) (2 * r + 1) + m.Γ (2 * q + 1) (2 * p + 1) (2 * s + 1) (2 * r + 1) = m.Γ (2 * q) (2 * p) (2 * s) (2 * r) + m.Γ (2 * q) (2 * p + 1) (2 * s) (2 * r + 1) + m.Γ (2 * q + 1) (2 * p) (2 * s + 1) (2 * r) + m.Γ (2 * q + 1) (2 * p + 1) (2 * s + 1) (2 * r + 1) -/ ring
theorem cS (h : Many.Facts) : 0 ≤ S4 fun p q r s => XX 0 p q r s*(dl q s*g1 m p r+g2 m p s q r-kap p q*g1 m r s-kap r s*g1 m p q+kap p q*kap r s) := by
  refine S4_nn _ _ (XX_nn h 0 (by simp) fun p q => m.c (2*q) (m.a (2*p) m.Ψ)+m.c (2*q+1) (m.a (2*p+1) m.Ψ)-kap p q • m.Ψ) fun p q r s => ?_
  --> p q r s : ℕ
  --> ⊢ … = XX 0 p q r s * inner ℝ ((m.c (2 * q)) ((m.a (2 * p)) m.Ψ) + (m.c (2 * q + 1)) ((m.a (2 * p + 1)) m.Ψ) - kap p q • m.Ψ) ((m.c (2 * s)) ((m.a (2 * r)) m.Ψ) + (m.c (2 * s + 1)) ((m.a (2 * r + 1)) m.Ψ) - kap r s • m.Ψ)
  have a p q : inner ℝ (m.c q (m.a p m.Ψ)) m.Ψ = m.γ p q := m.adjoint ..
  have b p q : inner ℝ m.Ψ (m.c q (m.a p m.Ψ)) = m.γ p q := by rw [real_inner_comm, a]
  simp only [inner_add_left, inner_add_right, inner_sub_left, inner_sub_right, real_inner_smul_left, real_inner_smul_right, m.G, a, b, m.normal, d00,d01,d10,d11,g1,g2, swr m _ _ (2*r) _, swr m _ _ (2*r+1) _]; ring
theorem cT (h : Many.Facts) : 0 ≤ S4 fun p q r s => XX 1 p q r s*(3*dl q s*g1 m p r-2*g2 m p s r q-g2 m p s q r) := by
  have a := XX_nn h 1 (by simp) fun p q => m.c (2*q) (m.a (2*p) m.Ψ)-m.c (2*q+1) (m.a (2*p+1) m.Ψ)
  --> a : 0 ≤ S4 fun p q r s => XX 1 p q r s * inner ℝ ((m.c (2 * q)) ((m.a (2 * p)) m.Ψ) - (m.c (2 * q + 1)) ((m.a (2 * p + 1)) m.Ψ)) ((m.c (2 * s)) ((m.a (2 * r)) m.Ψ) - (m.c (2 * s + 1)) ((m.a (2 * r + 1)) m.Ψ))
  have b := add_nonneg (XX_nn h 1 (by simp) fun p q => m.c (2*q) (m.a (2*p+1) m.Ψ)) (XX_nn h 1 (by simp) fun p q => m.c (2*q+1) (m.a (2*p) m.Ψ))
  --> b : 0 ≤ (S4 fun p q r s => XX 1 p q r s * inner ℝ ((m.c (2 * q)) ((m.a (2 * p + 1)) m.Ψ)) ((m.c (2 * s)) ((m.a (2 * r + 1)) m.Ψ))) + S4 fun p q r s => XX 1 p q r s * inner ℝ ((m.c (2 * q + 1)) ((m.a (2 * p)) m.Ψ)) ((m.c (2 * s + 1)) ((m.a (2 * r)) m.Ψ))
  have c := add_nonneg a (add_nonneg b b); simp only [S4_add] at c
  refine S4_nn _ _ c fun p q r s => ?_
  --> p q r s : ℕ  ⊢ (long)
  simp only [inner_sub_left, inner_sub_right, m.G, d00,d01,d10,d11,g1,g2, swr m _ _ (2*r) _, swr m _ _ (2*r+1) _]; ring
theorem cQ (h : Many.Facts) : 0 ≤ S4 fun p q r s => XX 2 p q r s*(4*dl p r*dl q s-2*dl p s*dl q r-2*dl p r*g1 m s q-2*dl q s*g1 m r p+dl p s*g1 m r q+dl q r*g1 m s p+g2 m r s p q) := by
  have a s t := XX_nn h 2 (by simp) fun p q => m.c (2*p+s) (m.c (2*q+t) m.Ψ)
  --> a : ∀ (s t : ℕ), 0 ≤ S4 fun p q r s_1 => XX 2 p q r s_1 * inner ℝ ((m.c (2 * p + s)) ((m.c (2 * q + t)) m.Ψ)) ((m.c (2 * r + s)) ((m.c (2 * s_1 + t)) m.Ψ))
  have c := add_nonneg (add_nonneg (a 0 0) (a 0 1)) (add_nonneg (a 1 0) (a 1 1)); simp only [S4_add] at c
  refine S4_nn _ _ c fun p q r s => ?_
  --> p q r s : ℕ  ⊢ (long)
  simp only [add_zero, m.Q, d00,d01,d10,d11,g1,g2]; ring
def tt (p q : ℕ) := ∑ r ∈ range (MM), g2 m p r q r
def NN (v w : Fock) := ∑ r ∈ range (MM), (inner ℝ (m.a (2*r) v) (m.a (2*r) w)+inner ℝ (m.a (2*r+1) v) (m.a (2*r+1) w))
theorem outs {X} (h : psd MM X) (v : ℕ → Fock) (k : ℝ) (e : ∀ j, m.total 0 (v j)+m.total 1 (v j) = k • v j) : 0 ≤ ∑ p ∈ range (MM), ∑ q ∈ range (MM), X p q*(k*inner ℝ (v p) (v q)-NN m (v p) (v q)) := by
  have a s (hs : s<2) := m.psd_outside s (I := (range MM).image (2*·+s)) (by simp; omega) MM v
  --> a : ∀ s < 2, psd MM fun i j => inner ℝ (v i) ((m.total s) (v j)) - ∑ r ∈ image (fun x => 2 * x + s) (range MM), inner ℝ ((m.a r) (v i)) ((m.a r) (v j))
  refine psd_trace h (psd_congr (psd_add (a 0 (by simp)) (a 1 (by simp))) fun i _ j _ => ?_) fun i _ j _ => by simp only [NN, real_inner_comm]
  --> i : ℕ;  x✝¹ : i < MM;  j : ℕ;  x✝ : j < MM
  --> ⊢ inner ℝ (v i) ((m.total 0) (v j)) - ∑ r ∈ image (fun x => 2 * x + 0) (range MM), inner ℝ ((m.a r) (v i)) ((m.a r) (v j)) + (inner ℝ (v i) ((m.total 1) (v j)) - ∑ r ∈ image (fun x => 2 * x + 1) (range MM), inner ℝ ((m.a r) (v i)) ((m.a r) (v j))) = k * inner ℝ (v i) (v j) - NN m (v i) (v j)
  rw [← real_inner_smul_right, ← e, inner_add_right, NN, sum_add_distrib, sum_image (by intro _ _ _ _; simp), sum_image (by intro _ _ _ _; simp)]; simp only [add_zero]; ring
theorem dsum (p) : δ (p%2) 1 = 1-δ (p%2) 0 := by rcases Nat.mod_two_eq_zero_or_one p with h | h <;> simp [h,δ]
theorem cA' {X} (h : psd MM X) : 0 ≤ ∑ p ∈ range (MM), ∑ q ∈ range (MM), X p q*(7*g1 m p q-tt m p q) := by
  have a s := outs m h (fun p => m.a (2*p+s) m.Ψ) 7 fun j => by simp only [m.total_a, m.total_Ψ, map_smul, dsum]; norm_num [spinCount]; /-> s j : ℕ  ⊢ 4 • (m.a (2 * j + s)) m.Ψ - δ (s % 2) 0 • (m.a (2 * j + s)) m.Ψ + (4 • (m.a (2 * j + s)) m.Ψ - (1 - δ (s % 2) 0) • (m.a (2 * j + s)) m.Ψ) = 7 • (m.a (2 * j + s)) m.Ψ -/ module
  --> a : ∀ (s : ℕ), 0 ≤ ∑ p ∈ range MM, ∑ q ∈ range MM, X p q * (7 * inner ℝ ((m.a (2 * p + s)) m.Ψ) ((m.a (2 * q + s)) m.Ψ) - NN m ((m.a (2 * p + s)) m.Ψ) ((m.a (2 * q + s)) m.Ψ))
  refine (add_nonneg (a 0) (a 1)).trans_eq ?_
  --> ⊢ ∑ p ∈ range MM, ∑ q ∈ range MM, X p q * (7 * inner ℝ ((m.a (2 * p + 0)) m.Ψ) ((m.a (2 * q + 0)) m.Ψ) - NN m ((m.a (2 * p + 0)) m.Ψ) ((m.a (2 * q + 0)) m.Ψ)) + ∑ p ∈ range MM, ∑ q ∈ range MM, X p q * (7 * inner ℝ ((m.a (2 * p + 1)) m.Ψ) ((m.a (2 * q + 1)) m.Ψ) - NN m ((m.a (2 * p + 1)) m.Ψ) ((m.a (2 * q + 1)) m.Ψ)) = …
  simp only [← sum_add_distrib]; sc
  --> x✝¹ : ℕ;  a✝¹ : x✝¹ ∈ range MM;  x✝ : ℕ;  a✝ : x✝ ∈ range MM
  --> ⊢ X x✝¹ x✝ * (7 * inner ℝ ((m.a (2 * x✝¹ + 0)) m.Ψ) ((m.a (2 * x✝ + 0)) m.Ψ) - NN m ((m.a (2 * x✝¹ + 0)) m.Ψ) ((m.a (2 * x✝ + 0)) m.Ψ)) + X x✝¹ x✝ * (7 * inner ℝ ((m.a (2 * x✝¹ + 1)) m.Ψ) ((m.a (2 * x✝ + 1)) m.Ψ) - NN m ((m.a (2 * x✝¹ + 1)) m.Ψ) ((m.a (2 * x✝ + 1)) m.Ψ)) = X x✝¹ x✝ * (7 * g1 m x✝¹ x✝ - tt m x✝¹ x✝)
  simp only [NN, tt, g1, g2, SpinOrbitals.γ, SpinOrbitals.Γ, sum_add_distrib, add_zero]; ring
def tg := ∑ r ∈ range (MM), g1 m r r
theorem aca (r p q) : inner ℝ (m.a r (m.c p m.Ψ)) (m.a r (m.c q m.Ψ)) = δ r p*(δ r q-m.γ r q)-δ r q*m.γ p r+δ p q*m.γ r r-m.Γ p r q r := by
  have a p q : inner ℝ (m.c q (m.a p m.Ψ)) m.Ψ = m.γ q p := (m.adjoint ..).trans (real_inner_comm ..)
  have b p q : inner ℝ m.Ψ (m.c q (m.a p m.Ψ)) = m.γ p q := by rw [real_inner_comm]; /-> ⊢ inner ℝ ((m.c q) ((m.a p) m.Ψ)) m.Ψ = m.γ p q -/ exact m.adjoint ..
  have c : m.Γ r q r p = m.Γ p r q r := by rw [SpinOrbitals.Γ, m.aa q r, m.aa p r, inner_neg_neg, real_inner_comm]; /-> ⊢ inner ℝ ((m.a r) ((m.a p) m.Ψ)) ((m.a r) ((m.a q) m.Ψ)) = m.Γ p r q r -/ rfl
  simp only [m.ac, inner_sub_left, inner_sub_right, real_inner_smul_left, real_inner_smul_right, m.G, a, b, c, m.normal]; /-> ⊢ δ r q * (δ r p * 1) - δ r q * m.γ p r - (δ r p * m.γ r q - (δ p q * m.γ r r - m.Γ p r q r)) = … -/ ring
theorem cB' {X} (h : psd MM X) : 0 ≤ ∑ p ∈ range (MM), ∑ q ∈ range (MM), X p q*(dl p q*(16-2*tg m)-7*g1 m p q+tt m p q) := by
  have a s := outs m h (fun p => m.c (2*p+s) m.Ψ) 9 fun j => by simp only [m.total_c, m.total_Ψ, map_smul, dsum]; norm_num [spinCount]; /-> s j : ℕ  ⊢ 4 • (m.c (2 * j + s)) m.Ψ + δ (s % 2) 0 • (m.c (2 * j + s)) m.Ψ + (4 • (m.c (2 * j + s)) m.Ψ + (1 - δ (s % 2) 0) • (m.c (2 * j + s)) m.Ψ) = 9 • (m.c (2 * j + s)) m.Ψ -/ module
  --> a : ∀ (s : ℕ), 0 ≤ ∑ p ∈ range MM, ∑ q ∈ range MM, X p q * (9 * inner ℝ ((m.c (2 * p + s)) m.Ψ) ((m.c (2 * q + s)) m.Ψ) - NN m ((m.c (2 * p + s)) m.Ψ) ((m.c (2 * q + s)) m.Ψ))
  refine (add_nonneg (a 0) (a 1)).trans_eq ?_
  --> ⊢ ∑ p ∈ range MM, ∑ q ∈ range MM, X p q * (9 * inner ℝ ((m.c (2 * p + 0)) m.Ψ) ((m.c (2 * q + 0)) m.Ψ) - NN m ((m.c (2 * p + 0)) m.Ψ) ((m.c (2 * q + 0)) m.Ψ)) + ∑ p ∈ range MM, ∑ q ∈ range MM, X p q * (9 * inner ℝ ((m.c (2 * p + 1)) m.Ψ) ((m.c (2 * q + 1)) m.Ψ) - NN m ((m.c (2 * p + 1)) m.Ψ) ((m.c (2 * q + 1)) m.Ψ)) = …
  simp only [← sum_add_distrib]; refine sum_congr rfl fun p hp => sum_congr rfl fun q hq => ?_
  --> p : ℕ;  hp : p ∈ range MM;  q : ℕ;  hq : q ∈ range MM
  --> ⊢ X p q * (9 * inner ℝ ((m.c (2 * p + 0)) m.Ψ) ((m.c (2 * q + 0)) m.Ψ) - NN m ((m.c (2 * p + 0)) m.Ψ) ((m.c (2 * q + 0)) m.Ψ)) + X p q * (9 * inner ℝ ((m.c (2 * p + 1)) m.Ψ) ((m.c (2 * q + 1)) m.Ψ) - NN m ((m.c (2 * p + 1)) m.Ψ) ((m.c (2 * q + 1)) m.Ψ)) = X p q * (dl p q * (16 - 2 * tg m) - 7 * g1 m p q + tt m p q)
  have d {p} (hp : p ∈ range MM) (f : ℕ → ℝ) : ∑ r ∈ range (MM), dl r p*f r = f p := by simp [dl, mem_range.1 hp]
  have e p q : inner ℝ (m.a q m.Ψ) (m.a p m.Ψ) = m.γ p q := real_inner_comm ..
  simp only [NN, aca, m.inner_c, e, m.normal, add_zero, d00,d01,d10,d11, tt, tg, g1, g2, sum_add_distrib, sum_sub_distrib, d hp, d hq, ← mul_sum]; ring
theorem integ (I : Finset ℕ) : ∀ (k : ℤ) (u : Fock), 0 ≤ (∑ p ∈ I, ∑ q ∈ I, inner ℝ (m.a q (m.a p u)) (m.a q (m.a p u)))-2*k*(∑ p ∈ I, inner ℝ (m.a p u) (m.a p u))+k*(k+1)*inner ℝ u u := by
  induction I using Finset.induction with
  | empty =>
    --> ⊢ ∀ (k : ℤ) (u : Fock), 0 ≤ ∑ p ∈ ∅, ∑ q ∈ ∅, … - 2 * ↑k * ∑ p ∈ ∅, inner ℝ ((m.a p) u) ((m.a p) u) + ↑k * (↑k + 1) * inner ℝ u u
    intro k u
    --> k : ℤ;  u : Fock
    have : 0 ≤ k*(k+1) := by rcases le_or_gt 0 k with h | h <;> nlinarith
    simp only [sum_empty, mul_zero, sub_zero, zero_add]; /-> ⊢ 0 ≤ ↑k * (↑k + 1) * inner ℝ u u -/ exact mul_nonneg (mod_cast this) real_inner_self_nonneg
  | insert r I h ih =>
    --> r : ℕ;  h : r ∉ I
    --> ih : ∀ (k : ℤ) (u : Fock), 0 ≤ ∑ p ∈ I, ∑ q ∈ I, inner ℝ ((m.a q) ((m.a p) u)) ((m.a q) ((m.a p) u)) - 2 * ↑k * ∑ p ∈ I, inner ℝ ((m.a p) u) ((m.a p) u) + ↑k * (↑k + 1) * inner ℝ u u
    --> ⊢ ∀ (k : ℤ) (u : Fock), 0 ≤ ∑ p ∈ insert r I, ∑ q ∈ insert r I, … - 2 * ↑k * ∑ p ∈ insert r I, inner ℝ ((m.a p) u) ((m.a p) u) + ↑k * (↑k + 1) * inner ℝ u u
    intro k u
    --> k : ℤ;  u : Fock
    have a := ih (k-1) (m.a r u); have b := ih k (m.c r u)
    --> a : 0 ≤ ∑ p ∈ I, ∑ q ∈ I, inner ℝ ((m.a q) ((m.a p) ((m.a r) u))) ((m.a q) ((m.a p) ((m.a r) u))) - 2 * ↑(k - 1) * ∑ p ∈ I, inner ℝ ((m.a p) ((m.a r) u)) ((m.a p) ((m.a r) u)) + ↑(k - 1) * (↑(k - 1) + 1) * inner ℝ ((m.a r) u) ((m.a r) u)
    --> b : 0 ≤ ∑ p ∈ I, ∑ q ∈ I, inner ℝ ((m.a q) ((m.a p) ((m.c r) u))) ((m.a q) ((m.a p) ((m.c r) u))) - 2 * ↑k * ∑ p ∈ I, inner ℝ ((m.a p) ((m.c r) u)) ((m.a p) ((m.c r) u)) + ↑k * (↑k + 1) * inner ℝ ((m.c r) u) ((m.c r) u)
    have e p (hp : p ∈ I) u : m.a p (m.c r u) = -m.c r (m.a p u) := by rw [m.ac, δ, if_neg (by rintro rfl; exact h hp)]; /-> ⊢ 0 • u - (m.c r) ((m.a p) u) = -(m.c r) ((m.a p) u) -/ simp
    have z : m.a r (m.a r u) = 0 := by have := m.aa r r u; /-> this : (m.a r) ((m.a r) u) = -(m.a r) ((m.a r) u) -/ linear_combination (norm := module) (1/2:ℝ) • this
    simp +contextual only [e, map_neg, inner_neg_neg, m.inner_c, δ, if_true, one_mul] at b
    --> b : 0 ≤ ∑ x ∈ I, ∑ x_1 ∈ I, (inner ℝ ((m.a x_1) ((m.a x) u)) ((m.a x_1) ((m.a x) u)) - inner ℝ ((m.a r) ((m.a x_1) ((m.a x) u))) ((m.a r) ((m.a x_1) ((m.a x) u)))) - 2 * ↑k * ∑ x ∈ I, (inner ℝ ((m.a x) u) ((m.a x) u) - inner ℝ ((m.a r) ((m.a x) u)) ((m.a r) ((m.a x) u))) + ↑k * (↑k + 1) * (inner ℝ u u - inner ℝ ((m.a r) u) ((m.a r) u))
    simp only [sum_insert h, z, inner_zero_left]
    --> ⊢ 0 ≤ 0 + ∑ q ∈ I, inner ℝ ((m.a q) ((m.a r) u)) ((m.a q) ((m.a r) u)) + ∑ x ∈ I, (inner ℝ ((m.a r) ((m.a x) u)) ((m.a r) ((m.a x) u)) + ∑ q ∈ I, inner ℝ ((m.a q) ((m.a x) u)) ((m.a q) ((m.a x) u))) - 2 * ↑k * (inner ℝ ((m.a r) u) ((m.a r) u) + ∑ p ∈ I, inner ℝ ((m.a p) u) ((m.a p) u)) + ↑k * (↑k + 1) * inner ℝ u u
    have w p u : m.a r (m.a p u) = -m.a p (m.a r u) := m.aa ..
    simp only [w, map_neg, inner_neg_neg, sum_add_distrib, sum_sub_distrib] at b ⊢
    --> b : 0 ≤ ∑ x ∈ I, ∑ x_1 ∈ I, … - ∑ x ∈ I, ∑ x_1 ∈ I, inner ℝ ((m.a x_1) ((m.a x) ((m.a r) u))) ((m.a x_1) ((m.a x) ((m.a r) u))) - 2 * ↑k * (∑ x ∈ I, inner ℝ ((m.a x) u) ((m.a x) u) - ∑ x ∈ I, inner ℝ ((m.a x) ((m.a r) u)) ((m.a x) ((m.a r) u))) + …
    --> ⊢ 0 ≤ … + (∑ q ∈ I, inner ℝ ((m.a q) ((m.a r) u)) ((m.a q) ((m.a r) u)) + ∑ x ∈ I, …) - … + ↑k * (↑k + 1) * inner ℝ u u
    push_cast at a; /-> a : 0 ≤ … - 2 * (↑k - 1) * … + (↑k - 1) * (↑k - 1 + 1) * inner ℝ ((m.a r) u) ((m.a r) u) -/ linarith
theorem sum2 (n) (f : ℕ → ℝ) : ∑ i ∈ range (2*n), f i = ∑ i ∈ range (n), (f (2*i)+f (2*i+1)) := by
  induction n with
  | zero => simp
  | succ n h => simp only [Nat.mul_succ, sum_range_succ, h]; ring
theorem cN : 0 ≤ (∑ p ∈ range (MM), tt m p p)-14*tg m+56 := by
  have := integ m (range (2*MM)) 7 m.Ψ
  --> this : 0 ≤ ∑ p ∈ range (2 * MM), ∑ q ∈ range (2 * MM), inner ℝ ((m.a q) ((m.a p) m.Ψ)) ((m.a q) ((m.a p) m.Ψ)) - 2 * ↑7 * ∑ p ∈ range (2 * MM), inner ℝ ((m.a p) m.Ψ) ((m.a p) m.Ψ) + ↑7 * (↑7 + 1) * inner ℝ m.Ψ m.Ψ
  simp only [sum2, tt, tg, g1, g2, SpinOrbitals.γ, SpinOrbitals.Γ, sum_add_distrib, m.normal] at this ⊢
  push_cast at this; linarith
theorem cg {X} (h : psd MM X) : 0 ≤ ∑ p ∈ range (MM), ∑ q ∈ range (MM), X p q*g1 m p q := by
  simp only [g1, mul_add, sum_add_distrib]
  --> ⊢ 0 ≤ ∑ x ∈ range MM, ∑ x_1 ∈ range MM, X x x_1 * m.γ (2 * x) (2 * x_1) + ∑ x ∈ range MM, ∑ x_1 ∈ range MM, X x x_1 * m.γ (2 * x + 1) (2 * x_1 + 1)
  exact add_nonneg (Fock.sum_inner_nonneg h _) (Fock.sum_inner_nonneg h _)
theorem S4_c {f g : F4} (h : ∀ p q r s, f p q r s=g p q r s) : S4 f=S4 g := by simp only [S4,h]
theorem sos (h : Many.Facts) : 0 ≤ (S4 fun p q r s => Zf p q r s*g2 m p q r s)+(∑ p ∈ range (MM), ∑ q ∈ range (MM), Yf p q*g1 m p q)+Cf := by
  have a := cA' m h.2.1.1; have b := cB' m h.2.1.2.1; have n := mul_nonneg h.2.1.2.2 (cN m)
  --> a : 0 ≤ ∑ p ∈ range MM, ∑ q ∈ range MM, XA p q * (7 * g1 m p q - tt m p q)
  --> b : 0 ≤ ∑ p ∈ range MM, ∑ q ∈ range MM, XB p q * (dl p q * (16 - 2 * tg m) - 7 * g1 m p q + tt m p q)
  --> n : 0 ≤ xN * (∑ p ∈ range MM, tt m p p - 14 * tg m + 56)
  have c := add_nonneg (add_nonneg (cS m h) (cT m h)) (cQ m h)
  --> c : 0 ≤ ((S4 fun p q r s => XX 0 p q r s * (dl q s * g1 m p r + g2 m p s q r - kap p q * g1 m r s - kap r s * g1 m p q + kap p q * kap r s)) + S4 fun p q r s => XX 1 p q r s * (3 * dl q s * g1 m p r - 2 * g2 m p s r q - g2 m p s q r)) + S4 fun p q r s => XX 2 p q r s * (4 * dl p r * dl q s - 2 * dl p s * dl q r - 2 * dl p r * g1 m s q - 2 * dl q s * g1 m r p + dl p s * g1 m r q + dl q r * g1 m s p + g2 m r s p q)
  have p1 := (s34 fun p q r s => (XX 0 p q r s-XX 1 p q r s)*g2 m p s q r).trans (s23 _)
  --> p1 : (S4 fun p q r s => (XX 0 p q r s - XX 1 p q r s) * g2 m p s q r) = S4 fun p q r s => (XX 0 p r s q - XX 1 p r s q) * g2 m p q r s
  have p2 := ((s34 fun p q r s => -2*XX 1 p q r s*g2 m p s r q).trans (s23 _)).trans (s34 _)
  --> p2 : (S4 fun p q r s => -2 * XX 1 p q r s * g2 m p s r q) = S4 fun p q r s => -2 * XX 1 p s r q * g2 m p q r s
  have p3 := (((s23 fun p q r s => XX 2 p q r s*g2 m r s p q-XX 0 p q r s*kap p q*g1 m r s).trans (s12 _)).trans (s34 _)).trans (s23 _)
  --> p3 : (S4 fun p q r s => XX 2 p q r s * g2 m r s p q - XX 0 p q r s * kap p q * g1 m r s) = S4 fun p q r s => XX 2 r s p q * g2 m p q r s - XX 0 r s p q * kap r s * g1 m p q
  have p4 := s23 fun p q r s => (XX 0 p q r s+3*XX 1 p q r s)*dl q s*g1 m p r
  --> p4 : (S4 fun p q r s => (XX 0 p q r s + 3 * XX 1 p q r s) * dl q s * g1 m p r) = S4 fun p q r s => (XX 0 p r q s + 3 * XX 1 p r q s) * dl r s * g1 m p q
  have p5 := (((s34 fun p q r s => -2*XX 2 p q r s*dl p r*g1 m s q).trans (s23 _)).trans (s12 _)).trans (s23 _)
  --> p5 : (S4 fun p q r s => -2 * XX 2 p q r s * dl p r * g1 m s q) = S4 fun p q r s => -2 * XX 2 r q s p * dl r s * g1 m p q
  have p6 := (s23 fun p q r s => -2*XX 2 p q r s*dl q s*g1 m r p).trans (s12 _)
  --> p6 : (S4 fun p q r s => -2 * XX 2 p q r s * dl q s * g1 m r p) = S4 fun p q r s => -2 * XX 2 q r p s * dl r s * g1 m p q
  have p7 := ((s23 fun p q r s => XX 2 p q r s*dl p s*g1 m r q).trans (s12 _)).trans (s23 _)
  --> p7 : (S4 fun p q r s => XX 2 p q r s * dl p s * g1 m r q) = S4 fun p q r s => XX 2 r q p s * dl r s * g1 m p q
  have p8 := ((s34 fun p q r s => XX 2 p q r s*dl q r*g1 m s p).trans (s23 _)).trans (s12 _)
  --> p8 : (S4 fun p q r s => XX 2 p q r s * dl q r * g1 m s p) = S4 fun p q r s => XX 2 q r s p * dl r s * g1 m p q
  have C : Cc = S4 fun p q r s => XX 0 p q r s*(kap p q*kap r s)+XX 2 p q r s*(4*dl p r*dl q s-2*dl p s*dl q r) := S4_c fun p q r s => by split_ifs with k; rfl; rw [not_or] at k; /-> p q r s : ℕ;  k : ¬p = r ∧ ¬p = s  ⊢ XX 0 p q r s * (kap p q * kap r s) + 0 = XX 0 p q r s * (kap p q * kap r s) + XX 2 p q r s * (4 * dl p r * dl q s - 2 * dl p s * dl q r) -/ simp [dl,k.1,k.2]
  have Y : ∑ p ∈ range (MM), ∑ q ∈ range (MM), Yc p q*g1 m p q = S4 fun a b p q => (dl p q*(XX 0 a p b q+3*XX 1 a p b q-2*XX 2 p b q a-2*XX 2 b p a q+XX 2 p b a q+XX 2 b p q a)-kap p q*(XX 0 p q a b+XX 0 a b p q))*g1 m a b := by
    simp only [Yc, S4, sum_mul, dl, boole_mul]
  have T : ∑ p ∈ range (MM), ∑ q ∈ range (MM), La p q*tt m p q = S4 fun a b c d => dl b d*La a c*g2 m a b c d := by
    rw [s23]; simp only [S4, tt, mul_sum, mul_assoc]; sc; /-> x✝² : ℕ;  a✝² : x✝² ∈ range MM;  x✝¹ : ℕ;  a✝¹ : x✝¹ ∈ range MM;  x✝ : ℕ;  a✝ : x✝ ∈ range MM  ⊢ La x✝² x✝¹ * g2 m x✝² x✝ x✝¹ x✝ = ∑ x ∈ range MM, dl x✝ x * (La x✝² x✝¹ * g2 m x✝² x✝ x✝¹ x) -/ rw [dl_sum (mem_range.1 ‹_›)]
  have D (f : ℕ → ℕ → ℝ) : ∑ p ∈ range (MM), ∑ q ∈ range (MM), dl p q*f p q = ∑ p ∈ range (MM), f p p := sum_congr rfl fun p hp => dl_sum (mem_range.1 hp) _
  have sb (f g : F4) : S4 f-S4 g = S4 fun p q r s => f p q r s-g p q r s := by simp only [S4, sum_sub_distrib]
  have E : 0 ≤ (S4 fun p q r s => Zf p q r s*g2 m p q r s)+(∑ p ∈ range (MM), ∑ q ∈ range (MM), Yc p q*g1 m p q)+Cc-∑ p ∈ range (MM), ∑ q ∈ range (MM), La p q*tt m p q := by
    refine c.trans_eq ?_
    --> ⊢ (((S4 fun p q r s => XX 0 p q r s * (dl q s * g1 m p r + g2 m p s q r - kap p q * g1 m r s - kap r s * g1 m p q + kap p q * kap r s)) + S4 fun p q r s => XX 1 p q r s * (3 * dl q s * g1 m p r - 2 * g2 m p s r q - g2 m p s q r)) + S4 fun p q r s => XX 2 p q r s * (4 * dl p r * dl q s - 2 * dl p s * dl q r - 2 * dl p r * g1 m s q - 2 * dl q s * g1 m r p + dl p s * g1 m r q + dl q r * g1 m s p + g2 m r s p q)) = …
    linear_combination (norm := skip) p1+p2+p3+p4+p5+p6+p7+p8-C-Y+T
    rw [Y,T,C]; simp only [S4_add, sb]
    refine (S4_c (g := fun _ _ _ _ => 0) fun p q r s => ?_).trans (by simp [S4])
    --> p q r s : ℕ  ⊢ (long)
    unfold Zf; ring
  simp only [La, Yf, Cf, mul_add (XB _ _), mul_sub (XB _ _), mul_sub (XA _ _), mul_left_comm (XB _ _), mul_left_comm (XA _ _), add_mul, sub_mul, mul_assoc, sum_add_distrib, sum_sub_distrib, D] at a b E ⊢
  --> a : 0 ≤ ∑ x ∈ range MM, ∑ x_1 ∈ range MM, 7 * (XA x x_1 * g1 m x x_1) - ∑ x ∈ range MM, ∑ x_1 ∈ range MM, XA x x_1 * tt m x x_1
  --> b : 0 ≤ ∑ x ∈ range MM, XB x x * 16 - ∑ x ∈ range MM, 2 * (XB x x * tg m) - ∑ x ∈ range MM, ∑ x_1 ∈ range MM, 7 * (XB x x_1 * g1 m x x_1) + ∑ x ∈ range MM, ∑ x_1 ∈ range MM, XB x x_1 * tt m x x_1
  --> E : 0 ≤ … - (∑ x ∈ range MM, ∑ x_1 ∈ range MM, XB x x_1 * tt m x x_1 - ∑ x ∈ range MM, ∑ x_1 ∈ range MM, XA x x_1 * tt m x x_1 + ∑ p ∈ range MM, xN * tt m p p)
  --> ⊢ 0 ≤ … + (∑ x ∈ range MM, ∑ x_1 ∈ range MM, Yc x x_1 * g1 m x x_1 + ∑ x ∈ range MM, ∑ x_1 ∈ range MM, 7 * (XA x x_1 * g1 m x x_1) - ∑ x ∈ range MM, ∑ x_1 ∈ range MM, 7 * (XB x x_1 * g1 m x x_1) - (∑ x ∈ range MM, 2 * (tB * g1 m x x) + ∑ x ∈ range MM, 14 * (xN * g1 m x x))) + (Cc + 16 * tB + 56 * xN)
  simp only [← mul_sum, ← sum_mul] at a b E ⊢
  --> a : 0 ≤ 7 * ∑ i ∈ range MM, ∑ i_1 ∈ range MM, XA i i_1 * g1 m i i_1 - …
  --> b : 0 ≤ (∑ i ∈ range MM, XB i i) * 16 - 2 * ((∑ i ∈ range MM, XB i i) * tg m) - 7 * ∑ i ∈ range MM, ∑ i_1 ∈ range MM, XB i i_1 * g1 m i i_1 + …
  --> E : 0 ≤ … - (… + xN * ∑ i ∈ range MM, tt m i i)
  --> ⊢ 0 ≤ … + (… + 7 * ∑ i ∈ range MM, ∑ i_1 ∈ range MM, XA i i_1 * g1 m i i_1 - 7 * ∑ i ∈ range MM, ∑ i_1 ∈ range MM, XB i i_1 * g1 m i i_1 - (2 * (tB * ∑ i ∈ range MM, g1 m i i) + 14 * (xN * ∑ i ∈ range MM, g1 m i i))) + (Cc + 16 * tB + 56 * xN)
  simp only [tB, tg] at *; /-> n : 0 ≤ xN * (∑ p ∈ range MM, tt m p p - 14 * ∑ r ∈ range MM, g1 m r r + 56);  b : 0 ≤ (∑ i ∈ range MM, XB i i) * 16 - 2 * ((∑ i ∈ range MM, XB i i) * ∑ r ∈ range MM, g1 m r r) - … + …  ⊢ 0 ≤ … + (… - (2 * ((∑ p ∈ range MM, XB p p) * ∑ i ∈ range MM, g1 m i i) + …)) + (Cc + 16 * ∑ p ∈ range MM, XB p p + 56 * xN) -/ linarith
end CN
end
end

-- Module One
def One.Facts : Prop :=
  ((((Numerics.«SW» + (∑ «i» ∈ Finset.range Numerics.«NA», (∑ «j» ∈ Finset.range Numerics.«NA», (((Numerics.«dl» (Numerics.«okind» «i») (1 : ℕ)) * ((Numerics.«aS» «i» «j») ^ (2 : ℕ))) * (Numerics.«dl» (Numerics.«okind» «j») (1 : ℕ)))))) + ((2 : ℝ) * (∑ «i» ∈ Finset.range … (the rest restates the numerics in Lean)
section
noncomputable section
namespace CN
open QM Numerics Finset
theorem aSq_eq (g a b) (ha : a < bn 0 g) (hb : b < bn 0 g) : aSq g a b = ip 0 (opr 0 0 g a) (opr 0 0 g b) :=
  pm_eq 0 0 0 0 0 aSg0 aSg1 aSg2 (fun _ _ _ _ => rfl) (fun _ _ _ _ => rfl) (fun _ _ _ _ => rfl) aSv (fun _ _ _ => rfl) aSp (fun _ _ _ => rfl) g a b ha hb
theorem aS_eq (p r) : aS p r = ip 0 (oo 0 0 CA p) (oo 0 0 CA r) := om_eq aSq_eq CA CA p r
theorem aAq_eq (g a b) (ha : a < bn 0 g) (hb : b < bn 0 g) : aAq g a b = ip 0 (opr 0 0 g a) (opr 0 2 g b) :=
  pm_eq 0 0 0 0 2 aAg0 aAg1 aAg2 (fun _ _ _ _ => rfl) (fun _ _ _ _ => rfl) (fun _ _ _ _ => rfl) aAv (fun _ _ _ => rfl) aAp (fun _ _ _ => rfl) g a b ha hb
theorem aA_eq (p r) : aA p r = ip 0 (oo 0 0 CA p) (oo 0 2 CA r) := om_eq aAq_eq CA CA p r
theorem aBq_eq (g a b) (ha : a < bn 0 g) (hb : b < bn 0 g) : aBq g a b = ip 0 (opr 0 0 g a) (opr 0 3 g b) :=
  pm_eq 0 0 0 0 3 aBg0 aBg1 aBg2 (fun _ _ _ _ => rfl) (fun _ _ _ _ => rfl) (fun _ _ _ _ => rfl) aBv (fun _ _ _ => rfl) aBp (fun _ _ _ => rfl) g a b ha hb
theorem aB_eq (p r) : aB p r = ip 0 (oo 0 0 CA p) (oo 0 3 CA r) := om_eq aBq_eq CA CA p r
theorem sSq_eq (g a b) (ha : a < bn 0 g) (hb : b < bn 0 g) : sSq g a b = ip 1 (opr 0 0 g a) (opr 0 0 g b) :=
  pm_eq 1 0 0 0 0 sSg0 sSg1 sSg2 (fun _ _ _ _ => rfl) (fun _ _ _ _ => rfl) (fun _ _ _ _ => rfl) sSv (fun _ _ _ => rfl) sSp (fun _ _ _ => rfl) g a b ha hb
theorem sS_eq (p r) : sS p r = ip 1 (oo 0 0 CA p) (oo 0 0 CA r) := om_eq sSq_eq CA CA p r
theorem sUq_eq (g a b) (ha : a < bn 0 g) (hb : b < bn 2 g) : sUq g a b = ip 1 (opr 0 0 g a) (opr 2 0 g b) :=
  pm_eq 1 0 0 2 0 sUg0 sUg1 sUg2 (fun _ _ _ _ => rfl) (fun _ _ _ _ => rfl) (fun _ _ _ _ => rfl) sUv (fun _ _ _ => rfl) sUp (fun _ _ _ => rfl) g a b ha hb
theorem sU_eq (p r) : sU p r = ip 1 (oo 0 0 CA p) (oo 2 0 CU r) := om_eq sUq_eq CA CU p r
theorem sHq_eq (g a b) (ha : a < bn 0 g) (hb : b < bn 2 g) : sHq g a b = ip 1 (opr 0 0 g a) (opr 2 1 g b) :=
  pm_eq 1 0 0 2 1 sHg0 sHg1 sHg2 (fun _ _ _ _ => rfl) (fun _ _ _ _ => rfl) (fun _ _ _ _ => rfl) sHv (fun _ _ _ => rfl) sHp (fun _ _ _ => rfl) g a b ha hb
theorem sH_eq (p r) : sH p r = ip 1 (oo 0 0 CA p) (oo 2 1 CU r) := om_eq sHq_eq CA CU p r
theorem uHq_eq (g a b) (ha : a < bn 2 g) (hb : b < bn 2 g) : uHq g a b = ip 1 (opr 2 0 g a) (opr 2 1 g b) :=
  pm_eq 1 2 0 2 1 uHg0 uHg1 uHg2 (fun _ _ _ _ => rfl) (fun _ _ _ _ => rfl) (fun _ _ _ _ => rfl) uHv (fun _ _ _ => rfl) uHp (fun _ _ _ => rfl) g a b ha hb
theorem uH_eq (p r) : uH p r = ip 1 (oo 2 0 CU p) (oo 2 1 CU r) := om_eq uHq_eq CU CU p r
theorem HHq_eq (g a b) (ha : a < bn 2 g) (hb : b < bn 2 g) : HHq g a b = ip 1 (opr 2 1 g a) (opr 2 1 g b) :=
  pm_eq 1 2 1 2 1 HHg0 HHg1 HHg2 (fun _ _ _ _ => rfl) (fun _ _ _ _ => rfl) (fun _ _ _ _ => rfl) HHv (fun _ _ _ => rfl) HHp (fun _ _ _ => rfl) g a b ha hb
theorem HH_eq (p r) : HH p r = ip 1 (oo 2 1 CU p) (oo 2 1 CU r) := om_eq HHq_eq CU CU p r
abbrev ph := orb 0 CA
theorem aS_eq' (p q) : aS p q = ∫ x, ph p x*ph q x := by simp [aS_eq, ip, oo0]
def DD {ι} (s : Finset ι) (w : ι → ℝ) (f : ι → Space → ℝ) (z : Space×Space) := ∑ i ∈ s, w i*(f i z.1*f i z.2)
theorem DD_r {ι s w} {f : ι → _} (h : ∀ i ∈ s, Rapid (f i)) : Rapid (DD s w f) := Rapid.sum _ fun i hi => ((h i hi).tensor (h i hi)).const_mul _
theorem DD_int {ι κ s t w v} {f : ι → _} {g : κ → _} (h : ∀ i ∈ s, Rapid (f i)) (k : ∀ i ∈ t, Rapid (g i)) : ∫ z, DD s w f z*DD t v g z = ∑ i ∈ s, ∑ j ∈ t, w i*(∫ x, f i x*g j x)^2*v j := by
  unfold DD; rw [integral_sum_mul_sum _ _ _ _ fun i hi j hj => (((h i hi).tensor (h i hi)).mul_slow ((k j hj).tensor (k j hj)).slow).integrable]
  --> ⊢ ∑ i ∈ s, ∑ j ∈ t, (w i * ∫ (x : Space × Space), f i x.1 * f i x.2 * (g j x.1 * g j x.2)) * v j = …
  sc; congr 2; rw [sq, ← integral_prod_mul]; ic z; /-> x✝¹ : ι;  a✝¹ : x✝¹ ∈ s;  x✝ : κ;  a✝ : x✝ ∈ t;  z : Space × Space  ⊢ f x✝¹ z.1 * f x✝¹ z.2 * (g x✝ z.1 * g x✝ z.2) = f x✝¹ z.1 * g x✝ z.1 * (f x✝¹ z.2 * g x✝ z.2) -/ ring
theorem hs_cs {A B U : Space×Space → ℝ} (a : Rapid A) (b : Rapid B) (u : Rapid U) : ((∫ z, A z*U z)-∫ z, B z*U z)^2 ≤ ((∫ z, A z*A z)+(∫ z, B z*B z)-2*∫ z, A z*B z)*∫ z, U z*U z := by
  have := cauchy_schwarz (μ := volume) (a.sub b).memLp u.memLp
  --> this : (∫ (x : Space × Space), (A x - B x) * U x) ^ 2 ≤ (∫ (x : Space × Space), (A x - B x) ^ 2) * ∫ (x : Space × Space), U x ^ 2
  have e z : (A z-B z)^2 = A z*A z+B z*B z-2*(A z*B z) := by ring
  simp only [e, sq (U _), sub_mul (A _)] at this
  --> this : (∫ (x : Space × Space), A x * U x - B x * U x) ^ 2 ≤ (∫ (x : Space × Space), A x * A x + B x * B x - 2 * (A x * B x)) * ∫ (x : Space × Space), U x * U x
  revert this; isplit; /-> ⊢ ((∫ (a : Space × Space), A a * U a) - ∫ (a : Space × Space), B a * U a) ^ 2 ≤ (((∫ (a : Space × Space), A a * A a) + ∫ (a : Space × Space), B a * B a) - 2 * ∫ (a : Space × Space), A a * B a) * ∫ (x : Space × Space), U x * U x → … ≤ (((∫ (a : Space × Space), A a * A a) + ∫ (a : Space × Space), B a * B a) - 2 * ∫ (a : Space × Space), A a * B a) * ∫ (z : Space × Space), U z * U z -/ exact id
theorem pot_le {v w f : Space → ℝ} (hv : Weight v) (hw : Weight w) (hf : Trial f) (h : ∀ᵐ x, v x ≤ w x) : ∫ x, v x*f x^2 ≤ ∫ x, w x*f x^2 :=
  integral_mono_ae (by fun_prop) (by fun_prop) (h.mono fun x h => mul_le_mul_of_nonneg_right h (sq_nonneg _))
theorem dl_nn (i j) : 0 ≤ dl i j := by unfold dl; split_ifs <;> simp
def CC (c : Space) (f : Space → ℝ) := ∫ x, 1/‖x-c‖*f x^2
theorem crude1 (K : Kern.Facts) (c : Space) {o k} (ho : o≠0) (hp : ∀ x, pot o x = -bl 6-13.15*KS 1 (x-c))
    (h : SW+(∑ i ∈ range (NA), ∑ j ∈ range (NA), dl (okind i) k*aS i j^2*dl (okind j) k)+2*(∑ i ∈ range (NA), dl (okind i) k*ip 0 (oo 0 0 CA i) (oo 0 o CA i)) ≤ 0.0225) {u} (hu : Trial u) :
    (bl 6-0.15)*(∫ x, u x^2) ≤ (∫ x, gradSq u x)/2-13.15*CC c u+∑ l ∈ range (NA), dl (okind l) k*(∫ x, ph l x*u x)^2 := by
  have Z : (0:ℝ)<13.15 := by norm_num
  let f q (x : Space) := hydrogenState 13.15 q (x-c)
  let w (q : ℕ×ℤ×ℕ) := bl 6-bl (q.2.2+q.1)
  have R q (hq : q ∈ hydrogenShells 6) : Rapid (f q) := (trial_hydrogenState Z hq).rapid.comp (by fun_prop)
  have P q (_ : q ∈ range NA) : Rapid (ph q) := (orb_t ..).rapid
  have U q (_ : q ∈ range 1) := hu.rapid
  --> U : ∀ q ∈ range 1, Rapid u
  have H {u} (hu : Trial u) : bl 6*(∫ x, u x^2)-∑ q ∈ hydrogenShells 6, w q*(∫ x, f q x*u x)^2 ≤ (∫ x, gradSq u x)/2-13.15*CC c u := by
    refine (hu.le_form₁ (by fun_prop) (fun q hq => (R q hq).slow.weight) fun g hg => hydrogen_shells Z c 6 hg).trans_eq ?_
    --> ⊢ form₁ (fun x => -13.15 / ‖x - c‖) u u = (∫ (x : Space), gradSq u x) / 2 - 13.15 * CC c u
    rw [form₁_self (by fun_prop) hu, CC, sub_eq_add_neg, ← neg_mul, ← integral_const_mul]; congr 1; ic x; /-> x : Space  ⊢ -13.15 / ‖x - c‖ * u x ^ 2 = -13.15 * (1 / ‖x - c‖ * u x ^ 2) -/ ring
  have C := hs_cs (DD_r (w := w) R) (DD_r (w := fun l => dl (okind l) k) P) (DD_r (w := fun _ => 1) U)
  rw [DD_int R U, DD_int P U, DD_int R R, DD_int P P, DD_int R P, DD_int U U] at C
  have a : ∑ i ∈ hydrogenShells 6, ∑ j ∈ hydrogenShells 6, w i*(∫ x, f i x*f j x)^2*w j = SW := by
    refine Eq.trans (sum_congr rfl fun i hi => ?_) (sum_hydrogenShells 6 fun q => w q^2)
    --> i : ℕ × ℤ × ℕ;  hi : i ∈ hydrogenShells 6
    --> ⊢ ∑ j ∈ hydrogenShells 6, w i * (∫ (x : Space), f i x * f j x) ^ 2 * w j = w i ^ 2
    have J j (hj : j ∈ hydrogenShells 6) : ∫ x, f i x*f j x = _ := (integral_sub_right_eq_self _ c).trans (hydrogenState_orthonormal Z hi hj)
    --> J : ∀ j ∈ hydrogenShells 6, ∫ (x : Space), f i x * f j x = if i = j then 1 else 0
    rw [sum_eq_single_of_mem i hi fun k hk n => by simp [J k hk, n.symm], J i hi]; /-> ⊢ w i * (if i = i then 1 else 0) ^ 2 * w i = w i ^ 2 -/ simp [sq]
  have b : -∑ i ∈ range (NA), dl (okind i) k*ip 0 (oo 0 0 CA i) (oo 0 o CA i) ≤ ∑ i ∈ hydrogenShells 6, ∑ j ∈ range (NA), w i*(∫ x, f i x*ph j x)^2*dl (okind j) k := by
    rw [sum_comm, ← sum_neg_distrib]; refine sum_le_sum fun l _ => ?_
    --> l : ℕ;  x✝ : l ∈ range NA
    --> ⊢ -(dl (okind l) k * ip 0 (oo 0 0 CA l) (oo 0 o CA l)) ≤ ∑ x ∈ hydrogenShells 6, w x * (∫ (x_1 : Space), f x x_1 * ph l x_1) ^ 2 * dl (okind l) k
    have t : Trial (ph l) := orb_t ..
    rw [← sum_mul, ip_comm, oo0, mul_comm, ← neg_mul]; refine mul_le_mul_of_nonneg_right ?_ (dl_nn ..)
    --> ⊢ -ip 0 (oo 0 o CA l) (orb 0 CA l) ≤ ∑ i ∈ hydrogenShells 6, w i * (∫ (x : Space), f i x * ph l x) ^ 2
    simp only [ip, ct0, one_mul]; rw [← green_orb ho _ _ _ t, form₁_self (pot_s o).weight t]
    --> ⊢ -((∫ (x : Space), gradSq (ph l) x) / 2 + ∫ (x : Space), pot o x * ph l x ^ 2) ≤ …
    have := pot_le (v := fun x => -bl 6-13.15*(1/‖x-c‖)) (by fun_prop) (pot_s o).weight t ((volume.ae_ne c).mono fun x hx => by rw [hp]; /-> x : Space;  hx : x ≠ c  ⊢ -bl 6 - 13.15 * (1 / ‖x - c‖) ≤ -bl 6 - 13.15 * KS 1 (x - c) -/ linarith [(kerns K (sub_ne_zero.2 hx)).2.2.1])
    --> this : ∫ (x : Space), (-bl 6 - 13.15 * (1 / ‖x - c‖)) * ph l x ^ 2 ≤ ∫ (x : Space), pot o x * ph l x ^ 2
    revert this; simp only [sub_mul, mul_assoc]; isplit; intro e
    --> e : (-bl 6 * ∫ (a : Space), ph l a ^ 2) - 13.15 * ∫ (a : Space), 1 / ‖a - c‖ * ph l a ^ 2 ≤ ∫ (x : Space), pot o x * ph l x ^ 2
    have := H t; unfold CC at this; /-> this : (bl 6 * ∫ (x : Space), ph l x ^ 2) - ∑ q ∈ hydrogenShells 6, w q * (∫ (x : Space), f q x * ph l x) ^ 2 ≤ (∫ (x : Space), gradSq (ph l) x) / 2 - 13.15 * ∫ (x : Space), 1 / ‖x - c‖ * ph l x ^ 2 -/ linarith
  rw [a] at C; simp only [sum_range_one, mul_one, one_mul, ← aS_eq', ← sq (u _)] at C
  --> C : (∑ x ∈ hydrogenShells 6, w x * (∫ (x_1 : Space), f x x_1 * u x_1) ^ 2 - ∑ x ∈ range NA, dl (okind x) k * (∫ (x_1 : Space), ph x x_1 * u x_1) ^ 2) ^ 2 ≤ (SW + ∑ x ∈ range NA, ∑ x_1 ∈ range NA, dl (okind x) k * aS x x_1 ^ 2 * dl (okind x_1) k - 2 * ∑ i ∈ hydrogenShells 6, ∑ j ∈ range NA, w i * (∫ (x : Space), f i x * ph j x) ^ 2 * dl (okind j) k) * (∫ (x : Space), u x ^ 2) ^ 2
  have n : 0≤∫ x, u x^2 := by positivity
  have := (abs_le_of_sq_le_sq' (b := 0.15*∫ x, u x^2) (C.trans (by rw [mul_pow]; exact mul_le_mul_of_nonneg_right (by linarith) (sq_nonneg _))) (by positivity)).2
  --> this : ∑ x ∈ hydrogenShells 6, w x * (∫ (x_1 : Space), f x x_1 * u x_1) ^ 2 - ∑ x ∈ range NA, dl (okind x) k * (∫ (x_1 : Space), ph x x_1 * u x_1) ^ 2 ≤ 0.15 * ∫ (x : Space), u x ^ 2
  linarith [H hu]
theorem crude (K : Kern.Facts) (h : One.Facts) {u} (hu : Trial u) : 0 ≤ form₁ (pot 1) u u+∑ l ∈ range (NA), fw l*(∫ x, ph l x*u x)^2 := by
  obtain ⟨a,b,-⟩ := h; simp only [aA_eq, aB_eq] at a b
  --> a : SW + ∑ i ∈ range NA, ∑ j ∈ range NA, dl (okind i) 1 * aS i j ^ 2 * dl (okind j) 1 + 2 * ∑ x ∈ range NA, dl (okind x) 1 * ip 0 (oo 0 0 CA x) (oo 0 2 CA x) ≤ 225e-4
  --> b : SW + ∑ i ∈ range NA, ∑ j ∈ range NA, dl (okind i) 2 * aS i j ^ 2 * dl (okind j) 2 + 2 * ∑ x ∈ range NA, dl (okind x) 2 * ip 0 (oo 0 0 CA x) (oo 0 3 CA x) ≤ 225e-4
  have a := crude1 K cA (o := 2) (by simp) (fun x => by norm_num [pot,os,oA,oB,oq,bl]) a hu
  --> a : (bl 6 - 0.15) * ∫ (x : Space), u x ^ 2 ≤ (∫ (x : Space), gradSq u x) / 2 - 13.15 * CC cA u + ∑ l ∈ range NA, dl (okind l) 1 * (∫ (x : Space), ph l x * u x) ^ 2
  have b := crude1 K cB (o := 3) (by simp) (fun x => by norm_num [pot,os,oA,oB,oq,bl]) b hu
  --> b : (bl 6 - 0.15) * ∫ (x : Space), u x ^ 2 ≤ (∫ (x : Space), gradSq u x) / 2 - 13.15 * CC cB u + ∑ l ∈ range NA, dl (okind l) 2 * (∫ (x : Space), ph l x * u x) ^ 2
  have := pot_le (v := fun x => 1.9155-7*13.15/13*(1/‖x-cA‖)-6*13.15/13*(1/‖x-cB‖)) (by fun_prop) (pot_s 1).weight hu (by
    --> ⊢ ∀ᵐ (x : Space), 1.9155 - 7 * 13.15 / 13 * (1 / ‖x - cA‖) - 6 * 13.15 / 13 * (1 / ‖x - cB‖) ≤ pot 1 x
    filter_upwards [volume.ae_ne cA, volume.ae_ne cB] with x a b
    --> x : Space;  a : x ≠ cA;  b : x ≠ cB
    have a := (kerns K (sub_ne_zero.2 a)).2.1; have b := (kerns K (sub_ne_zero.2 b)).2.1
    --> a : KS 0 (x - cA) ≤ 13.15 / 13 * (1 / ‖x - cA‖) + 65e-4
    --> b : KS 0 (x - cB) ≤ 13.15 / 13 * (1 / ‖x - cB‖) + 65e-4
    simp [pot,os,oA,oB,oq] at *; /-> a✝ : ¬x = cA;  b✝ : ¬x = cB;  a : KS 0 (x - cA) ≤ 13.15 / 13 * ‖x - cA‖⁻¹ + 65e-4;  b : KS 0 (x - cB) ≤ 13.15 / 13 * ‖x - cB‖⁻¹ + 65e-4  ⊢ 1.9155 ≤ 2 - 7 * KS 0 (x - cA) - 6 * KS 0 (x - cB) + 6 * 13.15 / 13 * ‖x - cB‖⁻¹ + 7 * 13.15 / 13 * ‖x - cA‖⁻¹ -/ linarith)
  --> this : ∫ (x : Space), (1.9155 - 7 * 13.15 / 13 * (1 / ‖x - cA‖) - 6 * 13.15 / 13 * (1 / ‖x - cB‖)) * u x ^ 2 ≤ ∫ (x : Space), pot 1 x * u x ^ 2
  rw [form₁_self (pot_s 1).weight hu]
  --> ⊢ 0 ≤ ((∫ (x : Space), gradSq u x) / 2 + ∫ (x : Space), pot 1 x * u x ^ 2) + …
  revert this; simp only [sub_mul, mul_assoc, fw, add_mul, sum_add_distrib, ← mul_sum]; isplit; intro e
  --> e : ((1.9155 * ∫ (a : Space), u a ^ 2) - 7 * 13.15 / 13 * ∫ (a : Space), 1 / ‖a - cA‖ * u a ^ 2) - 6 * 13.15 / 13 * ∫ (a : Space), 1 / ‖a - cB‖ * u a ^ 2 ≤ ∫ (x : Space), pot 1 x * u x ^ 2
  --> ⊢ 0 ≤ … + (7 / 13 * ∑ i ∈ range NA, dl (okind i) 1 * (∫ (x : Space), ph i x * u x) ^ 2 + 6 / 13 * ∑ i ∈ range NA, dl (okind i) 2 * (∫ (x : Space), ph i x * u x) ^ 2)
  have n : 0≤∫ x, u x^2 := by positivity
  simp only [CC, bl, Nat.cast_ofNat] at a b; /-> a : (-(13.15 / (6 + 1)) ^ 2 / 2 - 0.15) * ∫ (x : Space), u x ^ 2 ≤ ((∫ (x : Space), gradSq u x) / 2 - 13.15 * ∫ (x : Space), 1 / ‖x - cA‖ * u x ^ 2) + …;  b : (-(13.15 / (6 + 1)) ^ 2 / 2 - 0.15) * ∫ (x : Space), u x ^ 2 ≤ ((∫ (x : Space), gradSq u x) / 2 - 13.15 * ∫ (x : Space), 1 / ‖x - cB‖ * u x ^ 2) + … -/ linarith
theorem goer {v u : Space → ℝ} {U H r : ℕ → Space → ℝ} (hv : Weight v) (hu : Trial u) (hU : ∀ j, Trial (U j)) (hr : ∀ j, Rapid (r j)) (c : ℕ → ℝ)
    (h : ∀ u, Trial u → 0 ≤ form₁ v u u+∑ l ∈ range (NA), fw l*(∫ x, ph l x*u x)^2) :
    2*(∑ j ∈ range (NA), c j*(form₁ v (U j) u+∫ x, r j x*u x)) ≤ form₁ v u u+1.25*(∫ x, u x^2)+quad NA (fun j k => form₁ v (U j) (U k)) c+0.8*quad NA (fun j k => ∫ x, r j x*r k x) c+∑ l ∈ range (NA), fw l*((∫ x, ph l x*u x)-∑ j ∈ range (NA), c j*∫ x, ph l x*U j x)^2 := by
  have a := h (fun x => ∑ j ∈ range (NA+1), (if j<NA then -c j else 1)*(if j<NA then U j else u) x) (Trial.sum _ fun j _ => Trial.const_mul (by split_ifs; exacts [hU j, hu]) _)
  --> a : 0 ≤ (form₁ v (fun x => ∑ j ∈ range (NA + 1), (if j < NA then -c j else 1) * (if j < NA then U j else u) x) fun x => ∑ j ∈ range (NA + 1), (if j < NA then -c j else 1) * (if j < NA then U j else u) x) + ∑ l ∈ range NA, fw l * (∫ (x : Space), ph l x * ∑ j ∈ range (NA + 1), (if j < NA then -c j else 1) * (if j < NA then U j else u) x) ^ 2
  rw [form₁_sum_sum hv _ _ _ _ (fun j _ => by split_ifs; exacts [hU j, hu]) (fun j _ => by split_ifs; exacts [hU j, hu])] at a
  --> a : 0 ≤ (∑ i ∈ range (NA + 1), ∑ j ∈ range (NA + 1), (if i < NA then -c i else 1) * form₁ v (if i < NA then U i else u) (if j < NA then U j else u) * if j < NA then -c j else 1) + …
  have m j (h : j ∈ range NA) : j<NA := mem_range.1 h
  simp +contextual only [sum_range_succ, m, if_true, lt_irrefl, if_false] at a
  --> a : 0 ≤ ∑ x ∈ range NA, (∑ x_1 ∈ range NA, -c x * form₁ v (U x) (U x_1) * -c x_1 + -c x * form₁ v (U x) u * 1) + (∑ x ∈ range NA, 1 * form₁ v u (U x) * -c x + 1 * form₁ v u u * 1) + ∑ x ∈ range NA, fw x * (∫ (x_1 : Space), ph x x_1 * (∑ x ∈ range NA, -c x * U x x_1 + 1 * u x_1)) ^ 2
  have e l : ∫ x, ph l x*((∑ j ∈ range (NA), -c j*U j x)+1*u x) = (∫ x, ph l x*u x)-∑ j ∈ range (NA), c j*∫ x, ph l x*U j x := by
    simp only [mul_add, mul_sum, mul_left_comm (ph l _)]; unfold ph; isplit; simp; /-> ⊢ (-∑ x ∈ range NA, c x * ∫ (a : Space), orb 0 CA l a * U x a) + ∫ (a : Space), orb 0 CA l a * u a = (∫ (x : Space), orb 0 CA l x * u x) - ∑ j ∈ range NA, c j * ∫ (x : Space), orb 0 CA l x * U j x -/ ring
  simp only [e] at a
  --> a : 0 ≤ … + ∑ x ∈ range NA, fw x * ((∫ (x_1 : Space), ph x x_1 * u x_1) - ∑ j ∈ range NA, c j * ∫ (x_1 : Space), ph x x_1 * U j x_1) ^ 2
  simp only [sum_add_distrib, form₁_comm (φ := u) (ψ := U _), neg_mul, mul_neg, neg_neg, one_mul, mul_one, sum_neg_distrib] at a
  have b : 0 ≤ ∫ x, (1.25*u x^2-2*∑ j ∈ range (NA), c j*(r j x*u x))+0.8*((∑ j ∈ range (NA), c j*r j x)*∑ j ∈ range (NA), c j*r j x) := integral_nonneg fun x => by
    --> x : Space
    --> ⊢ 0 x ≤ 1.25 * u x ^ 2 - 2 * ∑ j ∈ range NA, c j * (r j x * u x) + 0.8 * ((∑ j ∈ range NA, c j * r j x) * ∑ j ∈ range NA, c j * r j x)
    simp only [← mul_assoc (c _), ← sum_mul, Pi.zero_apply]; /-> ⊢ 0 ≤ 1.25 * u x ^ 2 - 2 * ((∑ i ∈ range NA, c i * r i x) * u x) + … -/ nlinarith [sq_nonneg (1.25*u x-∑ j ∈ range (NA), c j*r j x)]
  revert b; isplit; rw [integral_sum_mul_sum _ _ _ _ (by intros; fun_prop)]; intro b
  --> b : 0 ≤ ((1.25 * ∫ (a : Space), u a ^ 2) - 2 * ∑ x ∈ range NA, c x * ∫ (a : Space), r x a * u a) + 0.8 * ∑ i ∈ range NA, ∑ j ∈ range NA, (c i * ∫ (x : Space), r i x * r j x) * c j
  --> ⊢ … ≤ (form₁ v u u + 1.25 * ∫ (a : Space), u a ^ 2) + … + … + …
  simp only [quad, mul_add, sum_add_distrib, mul_comm (form₁ _ _ _) (c _)] at a ⊢; /-> a : 0 ≤ … + (-∑ x ∈ range NA, c x * form₁ v (U x) u + form₁ v u u) + …  ⊢ 2 * ∑ x ∈ range NA, c x * form₁ v (U x) u + 2 * ∑ x ∈ range NA, c x * ∫ (x_1 : Space), r x x_1 * u x_1 ≤ … + ∑ x ∈ range NA, ∑ x_1 ∈ range NA, c x * form₁ v (U x) (U x_1) * c x_1 + 0.8 * ∑ x ∈ range NA, ∑ x_1 ∈ range NA, (c x * ∫ (x_2 : Space), r x x_2 * r x_1 x_2) * c x_1 + … -/ linarith
theorem oneG (K : Kern.Facts) (h : One.Facts) {u} (hu : Trial u) (I : Ins u) : quad MM hh (fun j => ∫ x, ph j x*u x) ≤ form₁ (pot 1) u u+1.25*∫ x, u x^2 := by
  obtain ⟨c,hc⟩ : ∃ c : ℕ → ℝ, ∀ j, ∫ x, ph j x*u x = c j := ⟨_, fun _ => rfl⟩
  have T := tru_orb (w := 2) (by simp) CU
  --> T : ∀ (r : ℕ), Trial (tru (orb 2 CU r))
  let g j (x : Space) := ∑ l ∈ range (NA), YY j l*orb 0 CA l x
  have G j : Trial (g j) := by unfold g; /-> ⊢ Trial fun x => ∑ l ∈ range NA, YY j l * orb 0 CA l x -/ fun_prop
  have a := goer (H := g) (r := fun j => tru fun x => g j x-oo 2 1 CU j x) (pot_s 1).weight hu T (fun j => by unfold tru; fun_prop) c fun _ => crude K h
  have e1 j : form₁ (pot 1) (tru (orb 2 CU j)) u+∫ x, tru (fun x => g j x-oo 2 1 CU j x) x*u x = ∑ l ∈ range (NA), YY j l*c l := by
    simp only [green_tru one_ne_zero _ _ _ hu I, tru, mul_right_comm (ct _ _), I.mul, ← hc, mul_comm (u _), sub_mul, g, sum_mul, mul_assoc (YY _ _)]; isplit; /-> ⊢ (∫ (x : Space), oo 2 1 CU j x * u x) + ((∑ x ∈ range NA, YY j x * ∫ (a : Space), orb 0 CA x a * u a) - ∫ (a : Space), oo 2 1 CU j a * u a) = ∑ x ∈ range NA, YY j x * ∫ (x_1 : Space), ph x x_1 * u x_1 -/ simp
  have e2 j k : form₁ (pot 1) (tru (orb 2 CU j)) (tru (orb 2 CU k)) = uH j k := by
    rw [form₁_comm, green_tru one_ne_zero _ _ _ (T j) (tru_ins _), ip_tru', ip_comm, uH_eq, oo0]
  have e3 l j : ∫ x, ph l x*tru (orb 2 CU j) x = sU l j := by rw [ip_tru', sU_eq, oo0, oo0]
  have e4 j k : ∫ x, tru (fun x => g j x-oo 2 1 CU j x) x*tru (fun x => g k x-oo 2 1 CU k x) x = RR j k := by
    have l j {f} (hf : Trial f) : ∑ l ∈ range (NA), YY j l*ip 1 (orb 0 CA l) f = ip 1 (g j) f := by
      simp only [ip, g, sum_mul, mul_sum, mul_assoc, mul_left_comm (ct _ _) (YY _ _)]; /-> ⊢ ∑ l ∈ range NA, YY j l * ∫ (x : Space), ct 1 x * (orb 0 CA l x * f x) = ∫ (x : Space), ∑ x_1 ∈ range NA, YY j x_1 * (ct 1 x * (orb 0 CA x_1 x * f x)) -/ isplit
    have y m : YS m k = ip 1 (orb 0 CA m) (g k) := by
      rw [ip_comm, ← l k (orb_t ..), YS]; sc; /-> a✝ : x✝ ∈ range NA  ⊢ sS m x✝ * YY k x✝ = YY k x✝ * ip 1 (orb 0 CA x✝) (orb 0 CA m) -/ rw [sS_eq, oo0, oo0, ip_comm, mul_comm]
    simp only [ip_tru, RR, y, sH_eq, oo0, l _ (G _), l _ (oo_t ..), HH_eq]
    --> ⊢ (ip 1 (fun x => g j x - oo 2 1 CU j x) fun x => g k x - oo 2 1 CU k x) = ip 1 (g j) (g k) - ip 1 (g j) (oo 2 1 CU k) - ip 1 (g k) (oo 2 1 CU j) + ip 1 (oo 2 1 CU j) (oo 2 1 CU k)
    rw [ip_comm 1 (g k)]; clear_value g; simp only [ip, sub_mul, mul_sub]; isplit; /-> ⊢ ((∫ (a : Space), ct 1 a * (g j a * g k a)) - ∫ (a : Space), ct 1 a * (oo 2 1 CU j a * g k a)) - ((∫ (a : Space), ct 1 a * (g j a * oo 2 1 CU k a)) - ∫ (a : Space), ct 1 a * (oo 2 1 CU j a * oo 2 1 CU k a)) = (((∫ (x : Space), ct 1 x * (g j x * g k x)) - ∫ (x : Space), ct 1 x * (g j x * oo 2 1 CU k x)) - ∫ (x : Space), ct 1 x * (oo 2 1 CU j x * g k x)) + ∫ (x : Space), ct 1 x * (oo 2 1 CU j x * oo 2 1 CU k x) -/ ring
  simp only [e1,e2,e3,e4,hc] at a ⊢
  --> a : 2 * ∑ x ∈ range NA, c x * ∑ l ∈ range NA, YY x l * c l ≤ (form₁ (pot 1) u u + 1.25 * ∫ (x : Space), u x ^ 2) + quad NA (fun j k => uH j k) c + 0.8 * quad NA (fun j k => RR j k) c + ∑ x ∈ range NA, fw x * (c x - ∑ x_1 ∈ range NA, c x_1 * sU x x_1) ^ 2
  --> ⊢ (quad MM hh fun j => c j) ≤ form₁ (pot 1) u u + 1.25 * ∫ (x : Space), u x ^ 2
  obtain ⟨-,-,⟨m,-⟩,p,-⟩ := h
  --> m : MM ≤ NA
  --> p : psd NA fun j k => 2 * YY j k - uH j k - FF j k - 0.8 * RR j k - if j < MM ∧ k < MM then hh j k else 0
  have p : 0 ≤ quad NA _ c := p c
  --> p : 0 ≤ quad NA (fun j k => 2 * YY j k - uH j k - FF j k - 0.8 * RR j k - if j < MM ∧ k < MM then hh j k else 0) c
  simp only [quad_sub, quad_mul] at p
  --> p : 0 ≤ 2 * quad NA YY c - quad NA uH c - quad NA FF c - 0.8 * quad NA RR c - quad NA (fun i j => if i < MM ∧ j < MM then hh i j else 0) c
  have f : quad NA FF c = ∑ l ∈ range (NA), fw l*(c l-∑ j ∈ range (NA), c j*sU l j)^2 := by
    unfold FF; rw [quad_sum]; refine sum_congr rfl fun l hl => ?_
    --> l : ℕ;  hl : l ∈ range NA
    --> ⊢ quad NA (fun j k => fw l * ((dl l j - sU l j) * (dl l k - sU l k))) c = …
    rw [quad_mul, quad_outer]; /-> ⊢ fw l * ((∑ i ∈ range NA, (dl l i - sU l i) * c i) * ∑ i ∈ range NA, (dl l i - sU l i) * c i) = … -/ simp [mul_sub, sub_mul, dl, mem_range.1 hl, sq, mul_comm (sU _ _)]
  have y : quad NA YY c = ∑ j ∈ range (NA), c j*∑ l ∈ range (NA), YY j l*c l := by simp only [quad, mul_sum, mul_assoc]
  have z : quad NA (fun j k => if j<MM ∧ k<MM then hh j k else 0) c = quad MM hh c := by
    obtain ⟨d,e⟩ := Nat.exists_eq_add_of_le m
    --> d : ℕ;  e : NA = MM + d
    simp only [quad, e, sum_range_add]; simp; sc; /-> a✝¹ : x✝¹ ∈ range MM;  a✝ : x✝ ∈ range MM  ⊢ (if x✝¹ < MM ∧ x✝ < MM then c x✝¹ * hh x✝¹ x✝ * c x✝ else 0) = c x✝¹ * hh x✝¹ x✝ * c x✝ -/ simp_all
  linarith
theorem oneB (K : Kern.Facts) (h : One.Facts) {u} (hu : Test u) (I : Ins u) : 0.999988*(quad MM hh (fun j => ∫ x, ph j x*u x)-3.25*∫ x, u x^2) ≤ (∫ x, gradSq u x)/2+∫ x, vn x*u x^2 := by
  have a := oneG K h hu.trial I
  --> a : (quad MM hh fun j => ∫ (x : Space), ph j x * u x) ≤ form₁ (pot 1) u u + 1.25 * ∫ (x : Space), u x ^ 2
  rw [form₁_self (pot_s 1).weight hu.trial] at a
  --> a : … ≤ ((∫ (x : Space), gradSq u x) / 2 + ∫ (x : Space), pot 1 x * u x ^ 2) + 1.25 * ∫ (x : Space), u x ^ 2
  have := pot_le (v := fun x => 0.999988*pot 1 x-1.999976-0.00000077*(1/‖x-cA‖^2)-0.00000066*(1/‖x-cB‖^2)) (by fun_prop) vn_w hu.trial (by
    --> ⊢ ∀ᵐ (x : Space), 0.999988 * pot 1 x - 1.999976 - 77e-8 * (1 / ‖x - cA‖ ^ 2) - 66e-8 * (1 / ‖x - cB‖ ^ 2) ≤ vn x
    filter_upwards [volume.ae_ne cA, volume.ae_ne cB] with x a b
    --> x : Space;  a : x ≠ cA;  b : x ≠ cB
    have a := (kerns K (sub_ne_zero.2 a)).1; have b := (kerns K (sub_ne_zero.2 b)).1
    --> a : 1 / ‖x - cA‖ ≤ 0.999988 * KS 0 (x - cA) + 11e-8 * (1 / ‖x - cA‖ ^ 2)
    --> b : 1 / ‖x - cB‖ ≤ 0.999988 * KS 0 (x - cB) + 11e-8 * (1 / ‖x - cB‖ ^ 2)
    simp [pot,os,oA,oB,oq,vn] at a b ⊢; /-> a : ‖x - cA‖⁻¹ ≤ 0.999988 * KS 0 (x - cA) + 11e-8 * (‖x - cA‖ ^ 2)⁻¹;  b : ‖x - cB‖⁻¹ ≤ 0.999988 * KS 0 (x - cB) + 11e-8 * (‖x - cB‖ ^ 2)⁻¹  ⊢ 0.999988 * (2 - 7 * KS 0 (x - cA) - 6 * KS 0 (x - cB)) ≤ -(7 * ‖x - cA‖⁻¹) - 6 * ‖x - cB‖⁻¹ + 66e-8 * (‖x - cB‖ ^ 2)⁻¹ + 77e-8 * (‖x - cA‖ ^ 2)⁻¹ + 1.999976 -/ linarith)
  --> this : ∫ (x : Space), (0.999988 * pot 1 x - 1.999976 - 77e-8 * (1 / ‖x - cA‖ ^ 2) - 66e-8 * (1 / ‖x - cB‖ ^ 2)) * u x ^ 2 ≤ ∫ (x : Space), vn x * u x ^ 2
  revert this; simp only [sub_mul, mul_assoc]; isplit; intro e
  --> e : (((0.999988 * ∫ (a : Space), pot 1 a * u a ^ 2) - 1.999976 * ∫ (a : Space), u a ^ 2) - 77e-8 * ∫ (a : Space), 1 / ‖a - cA‖ ^ 2 * u a ^ 2) - 66e-8 * ∫ (a : Space), 1 / ‖a - cB‖ ^ 2 * u a ^ 2 ≤ ∫ (x : Space), vn x * u x ^ 2
  --> ⊢ 0.999988 * (… - 3.25 * ∫ (a : Space), u a ^ 2) ≤ …
  have : 0≤∫ x, gradSq u x := integral_nonneg fun x => by unfold gradSq; /-> x : Space  ⊢ 0 x ≤ ∑ k, pd (unit k) u x ^ 2 -/ positivity
  linarith [hardy hu cA, hardy hu cB]
end CN
end
end

-- Module Pair
def Pair.Facts : Prop :=
  (∀ «p» : ℕ, «p» < Numerics.«MM» → (∀ «q» : ℕ, «q» < Numerics.«MM» → ((∑ «g» ∈ Finset.range (4 : ℕ), (∑ «i» ∈ Finset.range (Numerics.«dn» «g»), ((if (((Numerics.«dp» «g» «i») = «p») ∧ ((Numerics.«dq» «g» «i») = «q»)) then (Numerics.«wt» «g» «i») else (0 : ℕ)) + (if … (the rest restates the numerics in Lean)
section
noncomputable section
namespace CN
open QM Numerics Finset
theorem Lg0_eq (a b c d) : Lg0 a b c d = Lf0 a b c d := by
  unfold Lg0; dsimp only; split_ifs with h
  --> h : Lei 0 c d - Lst 0 (Lei 0 a b) < Lln 0 (Lei 0 a b) ∧ Lr0 ((32 * Lo0 (Lei 0 a b) + (Lei 0 c d - Lst 0 (Lei 0 a b))) / 32) = Lei 0 a b ∧ Lea 0 (Lei 0 a b) = a ∧ Leb 0 (Lei 0 a b) = b ∧ Lea 0 (Lst 0 (Lei 0 a b) + (Lei 0 c d - Lst 0 (Lei 0 a b))) = c ∧ Leb 0 (Lst 0 (Lei 0 a b) + (Lei 0 c d - Lst 0 (Lei 0 a b))) = d
  --> ⊢ Lt0 (32 * Lo0 (Lei 0 a b) + (Lei 0 c d - Lst 0 (Lei 0 a b))) = Lf0 a b c d
  · obtain ⟨h1,h2,h3,h4,h5,h6⟩ := h
    --> h1 : Lei 0 c d - Lst 0 (Lei 0 a b) < Lln 0 (Lei 0 a b)
    --> h2 : Lr0 ((32 * Lo0 (Lei 0 a b) + (Lei 0 c d - Lst 0 (Lei 0 a b))) / 32) = Lei 0 a b
    --> h3 : Lea 0 (Lei 0 a b) = a;  h4 : Leb 0 (Lei 0 a b) = b
    --> h5 : Lea 0 (Lst 0 (Lei 0 a b) + (Lei 0 c d - Lst 0 (Lei 0 a b))) = c
    --> h6 : Leb 0 (Lst 0 (Lei 0 a b) + (Lei 0 c d - Lst 0 (Lei 0 a b))) = d
    simp only [Lt0, h2, Nat.add_sub_cancel_left, h1, h3, h4, h5, h6, if_true]
  --> h : ¬(Lei 0 c d - Lst 0 (Lei 0 a b) < Lln 0 (Lei 0 a b) ∧ Lr0 ((32 * Lo0 (Lei 0 a b) + (Lei 0 c d - Lst 0 (Lei 0 a b))) / 32) = Lei 0 a b ∧ Lea 0 (Lei 0 a b) = a ∧ Leb 0 (Lei 0 a b) = b ∧ Lea 0 (Lst 0 (Lei 0 a b) + (Lei 0 c d - Lst 0 (Lei 0 a b))) = c ∧ Leb 0 (Lst 0 (Lei 0 a b) + (Lei 0 c d - Lst 0 (Lei 0 a b))) = d)
  --> ⊢ Lf0 a b c d = Lf0 a b c d
  · rfl
theorem Lg1_eq (a b c d) : Lg1 a b c d = Lf1 a b c d := …  -- left out, as it's much like another proof
theorem Lg2_eq (a b c d) : Lg2 a b c d = Lf2 a b c d := …  -- left out, as it's much like another proof
theorem Lg3_eq (a b c d) : Lg3 a b c d = Lf3 a b c d := …  -- left out, as it's much like another proof
theorem Lg4_eq (a b c d) : Lg4 a b c d = Lf4 a b c d := …  -- left out, as it's much like another proof
theorem Ler_eq (p q r s) : Ler p q r s = EE (0+2) (orb 0 CA p) (orb 0 CA q) (orb 0 CA r) (orb 0 CA s) := by
  have j (d x y k) : Lj d x y k = JJ 0 d (kt (0+2) k) x y := JJ_eq 0 d x y (kt_nn (0+2) k)
  have jz (d x y k) : Ljz d x y k = JJ 0 d (kt (0+2) k) x y := by
    unfold Ljz; split_ifs with h
    --> h : d < 2 ∧ (trow x + tcol x + trow y + tcol y) % 2 = 1  ⊢ 0 = JJ 0 d (kt (0 + 2) k) x y
    · have := JJ_zero h.1 h.2 0 (kt (0+2) k); rw [tx_row, tx_row] at this; /-> this : JJ 0 d (kt (0 + 2) k) x y = 0 -/ exact this.symm
    --> h : ¬(d < 2 ∧ (trow x + tcol x + trow y + tcol y) % 2 = 1)  ⊢ Lj d x y k = JJ 0 d (kt (0 + 2) k) x y
    · exact j ..
  have j' (d x y k) : Ljz d (trow (tx x y)) (tcol (tx x y)) k = JJ 0 d (kt (0+2) k) x y := by
    rw [jz, trow_tx, tcol_tx, maxmin _ (JJ_comm _ _ (kt_nn _ _))]
  have f0 (a b c d) : Lf0 a b c d = BB 0 a b c d := by
    simp only [Lf0, Lj0, Lj1, Lj2, j', BB, EP, EE_pr]; simp
  have f1 (a b c s) : Lf1 a b c s = TT 0 CA s (BB 0 a b c) := by
    simp only [Lf1, Lg0_eq, f0, maxmin _ (BB_r 0 a b), TT]; sc; /-> a✝ : x✝ ∈ range (ol 0 s)  ⊢ (if kk a b < kk c (4 * x✝ + og 0 s) then 0 else CA s x✝ * BB 0 a b c (4 * x✝ + og 0 s)) = CA s x✝ * BB 0 a b c (4 * x✝ + og 0 s) -/ split_ifs with h <;> simp [BB, th, h]
  have f2 (a b r s) : Lf2 a b r s = TT 0 CA r fun c => TT 0 CA s (BB 0 a b c) := by
    simp only [Lf2, Lg1_eq, f1]; rw [TT]; sc; split_ifs with h
    --> a✝ : x✝ ∈ range (ol 0 r);  h : kk a b < ky (4 * x✝ + og 0 r)
    --> ⊢ 0 = CA r x✝ * TT 0 CA s (BB 0 a b (4 * x✝ + og 0 r))
    · simp [TT, BB_zero h]
    --> a✝ : x✝ ∈ range (ol 0 r);  h : ¬kk a b < ky (4 * x✝ + og 0 r)
    --> ⊢ CA r x✝ * TT 0 CA s (BB 0 a b (4 * x✝ + og 0 r)) = CA r x✝ * TT 0 CA s (BB 0 a b (4 * x✝ + og 0 r))
    · rfl
  have f2' (a b r s) : Lf2 (max a b) (min a b) r s = Lf2 a b r s := maxmin (fun a b => Lf2 a b r s) (fun a b => by simp only [f2, BB_l _ a b]) a b
  have e0 (p q r s) : Le0 p q r s = EE (0+2) (orb 0 CA p) (orb 0 CA q) (orb 0 CA r) (orb 0 CA s) := by
    simp only [Le0, Lg4_eq, Lf4, Lg3_eq, Lf3, Lg2_eq, f2']; simp only [f2]; /-> ⊢ ((∑ x ∈ range (ol 0 p), CA p x * ∑ x_1 ∈ range (ol 0 q), CA q x_1 * TT 0 CA r fun c => TT 0 CA s (BB 0 (4 * x + og 0 p) (4 * x_1 + og 0 q) c)) + ∑ x ∈ range (ol 0 r), CA r x * ∑ x_1 ∈ range (ol 0 s), CA s x_1 * TT 0 CA p fun c => TT 0 CA q (BB 0 (4 * x + og 0 r) (4 * x_1 + og 0 s) c)) = … -/ exact TT_BB ..
  simp only [Ler, Le1, e0]
  by_cases h : gx (og 0 p) (og 0 q) = gx (og 0 r) (og 0 s)
  --> h : gx (og 0 p) (og 0 q) = gx (og 0 r) (og 0 s)  ⊢ (long)
  · rw [if_pos h]; split_ifs <;> simp only [EE, mul_comm]
  --> h : ¬gx (og 0 p) (og 0 q) = gx (og 0 r) (og 0 s)  ⊢ (long)
  · rw [if_neg h, EE_zero h]
theorem dv_enc (p n) : dv (enc p n) = p-2*n := by
  unfold enc; split_ifs with h
  --> h : 2 * n ≤ p  ⊢ dv (2 * (p - 2 * n)) = ↑p - 2 * ↑n
  · simp [dv,h]
  --> h : ¬2 * n ≤ p  ⊢ dv (2 * (2 * n - p) + 1) = ↑p - 2 * ↑n
  · rw [dv, if_neg (by omega), show (2*(2*n-p)+1)/2=2*n-p by omega, Nat.cast_sub (by omega)]; /-> ⊢ -(↑(2 * n) - ↑p) = ↑p - 2 * ↑n -/ simp
theorem dv_mul (x y) : dv x*dv y = (1-2*(((x%2+y%2)%2:ℕ):ℝ))*((x/2:ℕ)*(y/2:ℕ)) := by
  rcases Nat.mod_two_eq_zero_or_one x with h | h <;> rcases Nat.mod_two_eq_zero_or_one y with k | k <;> norm_num [dv,h,k]
theorem tx_comm (i j) : tx i j=tx j i := by simp only [tx, max_comm, min_comm]
theorem nta_eq (z i l y) : nta z i l y = Rq z i l/2*(y/2) := by
  unfold nta; split_ifs with h
  --> h : y = 0  ⊢ 0 = Rq z i l / 2 * (y / 2)
  · simp [h]
  --> h : ¬y = 0  ⊢ Rq z i l / 2 * (y / 2) = Rq z i l / 2 * (y / 2)
  · rfl
theorem ntb_eq (z i l y) : ntb z i l y = ntm (Rq z i l) y := by
  unfold ntb; split_ifs with h
  --> h : y = 0  ⊢ 0 = ntm (Rq z i l) y
  · simp [h,ntm]
  --> h : ¬y = 0  ⊢ ntm (Rq z i l) y = ntm (Rq z i l) y
  · rfl
theorem Ou_eq {z i} (h : i < dn (z/2)) (j) : Ou z i j = ∑ k ∈ range (dn (z/2)), ∑ l ∈ range (dn (z/2)), dv (Rq z i k)*dv (Zq z k l)*dv (Rq z j l) := by
  rw [sum_comm]
  --> ⊢ Ou z i j = ∑ y ∈ range (dn (z / 2)), ∑ x ∈ range (dn (z / 2)), dv (Rq z i x) * dv (Zq z x y) * dv (Rq z j y)
  simp only [Ou, ntc, ntd, dv_enc, Nat.cast_sum, mul_sum, ← sum_sub_distrib, ← sum_add_distrib]
  --> ⊢ ∑ x ∈ range (dn (z / 2)), (268435456 * (↑(Tq z i x / 2 / 268435456 * (Rq z j x / 2)) - 2 * ↑((Tq z i x % 2 + Rq z j x % 2) % 2 * (Tq z i x / 2 / 268435456 * (Rq z j x / 2)))) + (↑(Tq z i x / 2 % 268435456 * (Rq z j x / 2)) - 2 * ↑((Tq z i x % 2 + Rq z j x % 2) % 2 * (Tq z i x / 2 % 268435456 * (Rq z j x / 2))))) = …
  refine sum_congr rfl fun l hl => ?_
  --> l : ℕ;  hl : l ∈ range (dn (z / 2))
  --> ⊢ 268435456 * (↑(Tq z i l / 2 / 268435456 * (Rq z j l / 2)) - 2 * ↑((Tq z i l % 2 + Rq z j l % 2) % 2 * (Tq z i l / 2 / 268435456 * (Rq z j l / 2)))) + (↑(Tq z i l / 2 % 268435456 * (Rq z j l / 2)) - 2 * ↑((Tq z i l % 2 + Rq z j l % 2) % 2 * (Tq z i l / 2 % 268435456 * (Rq z j l / 2)))) = ∑ x ∈ range (dn (z / 2)), dv (Rq z i x) * dv (Zq z x l) * dv (Rq z j l)
  have : ∑ k ∈ range (dn (z/2)), dv (Rq z i k)*dv (Zq z k l) = dv (Tq z i l) := by
    rw [Tq, if_pos ⟨h, mem_range.1 hl⟩]; simp only [nta_eq, ntb_eq, ntm]; simp only [dv_enc, Nat.cast_sum, mul_sum, ← sum_sub_distrib, dv_mul, Zq, tx_comm _ l]; sc; push_cast; /-> a✝ : x✝ ∈ range (dn (z / 2))  ⊢ (1 - 2 * ↑((Rq z i x✝ % 2 + Zt z (tx l x✝) % 2) % 2)) * (↑(Rq z i x✝ / 2) * ↑(Zt z (tx l x✝) / 2)) = ↑(Rq z i x✝ / 2) * ↑(Zt z (tx l x✝) / 2) - 2 * (↑((Rq z i x✝ % 2 + Zt z (tx l x✝) % 2) % 2) * (↑(Rq z i x✝ / 2) * ↑(Zt z (tx l x✝) / 2))) -/ ring
  rw [← sum_mul, this, dv_mul]; generalize Tq z i l/2 = t
  --> t : ℕ
  --> ⊢ 268435456 * (↑(t / 268435456 * (Rq z j l / 2)) - 2 * ↑((Tq z i l % 2 + Rq z j l % 2) % 2 * (t / 268435456 * (Rq z j l / 2)))) + (↑(t % 268435456 * (Rq z j l / 2)) - 2 * ↑((Tq z i l % 2 + Rq z j l % 2) % 2 * (t % 268435456 * (Rq z j l / 2)))) = (1 - 2 * ↑((Tq z i l % 2 + Rq z j l % 2) % 2)) * (↑t * ↑(Rq z j l / 2))
  conv_rhs => rw [← Nat.div_add_mod t 268435456]
  --> ⊢ … = … * (↑(268435456 * (t / 268435456) + t % 268435456) * ↑(Rq z j l / 2))
  push_cast; /-> ⊢ 268435456 * (↑(t / 268435456) * ↑(Rq z j l / 2) - 2 * (… * (↑(t / 268435456) * ↑(Rq z j l / 2)))) + (↑(t % 268435456) * ↑(Rq z j l / 2) - 2 * (↑((Tq z i l % 2 + Rq z j l % 2) % 2) * (↑(t % 268435456) * ↑(Rq z j l / 2)))) = (1 - 2 * ↑((Tq z i l % 2 + Rq z j l % 2) % 2)) * ((268435456 * ↑(t / 268435456) + ↑(t % 268435456)) * ↑(Rq z j l / 2)) -/ ring
theorem psd_tri {n} {A : ℕ → ℕ → ℝ} (h : psd n fun i j => if i < j then 0 else if i=j then A i j else 2*A i j) (s : ∀ i < n, ∀ j < n, A i j=A j i) : psd n A := by
  have := psd_add h (psd_transpose h)
  --> this : psd n fun i j => (if i < j then 0 else if i = j then A i j else 2 * A i j) + if j < i then 0 else if j = i then A j i else 2 * A j i
  have : psd n fun i j => 2*A i j := psd_congr this fun i hi j hj => by rw [s j hj i hi]; /-> i : ℕ;  hi : i < n;  j : ℕ;  hj : j < n  ⊢ ((if i < j then 0 else if i = j then A i j else 2 * A i j) + if j < i then 0 else if j = i then A i j else 2 * A i j) = 2 * A i j -/ split_ifs <;> first | omega | ring
  intro x; have : 0 ≤ quad n _ x := this x
  --> x : ℕ → ℝ;  this : 0 ≤ quad n (fun i j => 2 * A i j) x
  rw [quad_mul] at this; change 0 ≤ quad n A x; /-> this : 0 ≤ 2 * quad n A x -/ linarith
theorem quad_congr {n A} {x y : ℕ → ℝ} (h : ∀ i < n, x i=y i) : quad n A x=quad n A y := …  -- left out, as it's much like another proof
theorem inv_ex {n c} {R Z : ℕ → ℕ → ℝ} (h : psd n fun i j => c*R i j-(∑ k ∈ range (n), ∑ l ∈ range (n), R i k*Z k l*R j l)-dl i j) (a : ℕ → ℝ) : ∃ y : ℕ → ℝ, quad n R y = (∑ i ∈ range (n), y i*a i) ∧ quad n Z a ≤ c*∑ i ∈ range (n), y i*a i := by
  have q (y a : ℕ → ℝ) (e : ∀ j < n, ∑ i ∈ range (n), y i*R i j = a j) : quad n R y = (∑ i ∈ range (n), y i*a i) ∧ quad n Z a+(∑ i ∈ range (n), y i*y i) ≤ c*∑ i ∈ range (n), y i*a i := by
    have r : quad n R y = ∑ i ∈ range (n), y i*a i := by rw [quad, sum_comm]; refine sum_congr rfl fun j hj => ?_; /-> j : ℕ;  hj : j ∈ range n  ⊢ ∑ x ∈ range n, y x * R x j * y j = y j * a j -/ rw [← sum_mul, e j (mem_range.1 hj), mul_comm]
    have d : quad n dl y = ∑ i ∈ range (n), y i*y i := sum_congr rfl fun i hi => by simp [dl, mem_range.1 hi]
    have p : 0 ≤ quad n _ y := h y
    --> p : 0 ≤ quad n (fun i j => c * R i j - ∑ k ∈ range n, ∑ l ∈ range n, R i k * Z k l * R j l - dl i j) y
    rw [quad_sub, quad_sub, quad_mul, r, d] at p
    --> p : 0 ≤ c * ∑ i ∈ range n, y i * a i - quad n (fun i j => …) y - ∑ i ∈ range n, y i * y i
    rw [← quad_congr e, quad_conj]; /-> ⊢ … ∧ ∑ a ∈ range n, ∑ b ∈ range n, (y a * ∑ i ∈ range n, ∑ j ∈ range n, R a i * Z i j * R b j) * y b + ∑ i ∈ range n, y i * y i ≤ c * ∑ i ∈ range n, y i * a i -/ exact ⟨r, by unfold quad at p; /-> p : 0 ≤ c * ∑ i ∈ range n, y i * a i - ∑ i ∈ range n, ∑ j ∈ range n, y i * … i j * y j - ∑ i ∈ range n, y i * y i  ⊢ ∑ a ∈ range n, ∑ b ∈ range n, (y a * ∑ i ∈ range n, ∑ j ∈ range n, R a i * Z i j * R b j) * y b + ∑ i ∈ range n, y i * y i ≤ c * ∑ i ∈ range n, y i * a i -/ linarith⟩
  let X (y : Fin n → ℝ) (i : ℕ) := if h : i < n then y ⟨i,h⟩ else 0
  let f := Matrix.vecMulLinear (Matrix.of fun i j : Fin n => R i j)
  have e y j (hj : j < n) : ∑ i ∈ range (n), X y i*R i j = f y ⟨j,hj⟩ := by simp [sum_range, X, f, Matrix.vecMul, dotProduct]
  obtain ⟨y,hy⟩ := LinearMap.surjective_of_injective (f := f) ((injective_iff_map_eq_zero f).2 fun y hy => by
    --> y : Fin n → ℝ;  hy : f y = 0  ⊢ y = 0
    have := (q (X y) 0 fun j hj => by rw [e y j hj, hy]; rfl).2
    --> this : quad n Z 0 + ∑ i ∈ range n, X y i * X y i ≤ c * ∑ i ∈ range n, X y i * 0 i
    simp [quad, sum_range, X] at this
    --> this : ∑ x, y x * y x ≤ 0
    exact dotProduct_self_eq_zero.1 (le_antisymm this (sum_nonneg fun _ _ => mul_self_nonneg _))) fun i => a i
  --> y : Fin n → ℝ;  hy : f y = fun i => a ↑i
  obtain ⟨u,v⟩ := q (X y) a fun j hj => by rw [e y j hj, hy]
  --> u : quad n R (X y) = ∑ i ∈ range n, X y i * a i
  --> v : quad n Z a + ∑ i ∈ range n, X y i * X y i ≤ c * ∑ i ∈ range n, X y i * a i
  exact ⟨_, u, le_trans (le_add_of_nonneg_right (sum_nonneg fun _ _ => mul_self_nonneg _)) v⟩
theorem blk (h : Pair.Facts) (z) (hz : z<8) (a : ℕ → ℝ) : ∃ y : ℕ → ℝ, quad (dn (z/2)) (Zb z) a ≤ 2*(∑ i ∈ range (dn (z/2)), y i*a i)-quad (dn (z/2)) (Rb z) y := by
  obtain ⟨-,-,⟨r,s⟩,R,Z,F,-⟩ := h
  --> r : 0 < scR;  s : 0 < scZ
  --> R : ∀ z < 8, ∀ i < dn (z / 2), ∑ j ∈ range (dn (z / 2)), (|eR z i j| + |eR z j i|) / 2 ≤ 2 * eR z i i
  --> Z : ∀ z < 8, ∀ i < dn (z / 2), ∑ j ∈ range (dn (z / 2)), (|eZ z i j| + |eZ z j i|) / 2 ≤ 2 * eZ z i i
  --> F : ∀ g < 4, ∀ s < 2, psd (dn ((2 * g + s) / 2)) fun i j => if i < j then 0 else if i = j then Fi (2 * g + s) i j else 2 * Fi (2 * g + s) i j
  have F := F (z/2) (by omega) (z%2) (by omega); rw [Nat.div_add_mod] at F
  --> F : psd (dn (z / 2)) fun i j => if i < j then 0 else if i = j then Fi z i j else 2 * Fi z i j
  have F := psd_tri F fun i hi j hj => by
    --> i : ℕ;  hi : i < dn (z / 2);  j : ℕ;  hj : j < dn (z / 2)  ⊢ Fi z i j = Fi z j i
    simp only [Fi, Ou_eq hi, Ou_eq hj]; rw [sum_comm]; congr 1
    --> ⊢ scR * scZ * dv (Rq z i j) - ∑ y ∈ range (dn (z / 2)), ∑ x ∈ range (dn (z / 2)), dv (Rq z i x) * dv (Zq z x y) * dv (Rq z j y) = scR * scZ * dv (Rq z j i) - ∑ k ∈ range (dn (z / 2)), ∑ l ∈ range (dn (z / 2)), dv (Rq z j k) * dv (Zq z k l) * dv (Rq z i l)
    · congr 1
      --> ⊢ scR * scZ * dv (Rq z i j) = scR * scZ * dv (Rq z j i)
      · rw [Rq,Rq,tx_comm]
      --> ⊢ ∑ y ∈ range (dn (z / 2)), ∑ x ∈ range (dn (z / 2)), dv (Rq z i x) * dv (Zq z x y) * dv (Rq z j y) = ∑ k ∈ range (dn (z / 2)), ∑ l ∈ range (dn (z / 2)), dv (Rq z j k) * dv (Zq z k l) * dv (Rq z i l)
      · sc; rw [Zq,Zq,tx_comm]; /-> a✝¹ : x✝¹ ∈ range (dn (z / 2));  a✝ : x✝ ∈ range (dn (z / 2))  ⊢ dv (Rq z i x✝) * dv (Zt z (tx x✝¹ x✝)) * dv (Rq z j x✝¹) = dv (Rq z j x✝¹) * dv (Zt z (tx x✝¹ x✝)) * dv (Rq z i x✝) -/ ring
    --> ⊢ dl i j = dl j i
    · simp only [dl, eq_comm]
  --> F : psd (dn (z / 2)) (Fi z)
  obtain ⟨y,u,v⟩ := inv_ex (c := scR*scZ) (R := fun i j => dv (Rq z i j)) (Z := fun i j => dv (Zq z i j)) (psd_congr F fun i hi j _ => by rw [Fi, Ou_eq hi]) a
  --> y : ℕ → ℝ;  u : quad (dn (z / 2)) (fun i j => dv (Rq z i j)) y = ∑ i ∈ range (dn (z / 2)), y i * a i
  --> v : quad (dn (z / 2)) (fun i j => dv (Zq z i j)) a ≤ scR * scZ * ∑ i ∈ range (dn (z / 2)), y i * a i
  have R : quad _ (fun i j => scR*Rb z i j) y ≤ _ := quad_le (psd_of_dominant (R z hz)) y
  --> R : quad (dn (z / 2)) (fun i j => scR * Rb z i j) y ≤ quad (dn (z / 2)) (fun i j => dv (Rq z i j)) y
  have Z : quad _ (fun i j => scZ*Zb z i j) a ≤ _ := quad_le (psd_of_dominant (Z z hz)) a
  --> Z : quad (dn (z / 2)) (fun i j => scZ * Zb z i j) a ≤ quad (dn (z / 2)) (fun i j => dv (Zq z i j)) a
  rw [quad_mul] at R Z; rw [u] at R
  --> R : scR * quad (dn (z / 2)) (Rb z) y ≤ ∑ i ∈ range (dn (z / 2)), y i * a i
  --> Z : scZ * quad (dn (z / 2)) (Zb z) a ≤ quad (dn (z / 2)) (fun i j => dv (Zq z i j)) a
  refine ⟨fun i => scR*y i, ?_⟩
  --> ⊢ quad (dn (z / 2)) (Zb z) a ≤ 2 * ∑ i ∈ range (dn (z / 2)), (fun i => scR * y i) i * a i - quad (dn (z / 2)) (Rb z) fun i => scR * y i
  have e : quad (dn (z/2)) (Rb z) (fun i => scR*y i) = scR*(scR*quad (dn (z/2)) (Rb z) y) := by simp only [quad, mul_sum]; sc; /-> a✝¹ : x✝¹ ∈ range (dn (z / 2));  a✝ : x✝ ∈ range (dn (z / 2))  ⊢ scR * y x✝¹ * Rb z x✝¹ x✝ * (scR * y x✝) = scR * (scR * (y x✝¹ * Rb z x✝¹ x✝ * y x✝)) -/ ring
  have : quad (dn (z/2)) (Zb z) a ≤ scR*∑ i ∈ range (dn (z/2)), y i*a i := le_of_mul_le_mul_left (by linarith) s
  simp only [e, mul_assoc, ← mul_sum]; /-> ⊢ quad (dn (z / 2)) (Zb z) a ≤ 2 * (scR * ∑ i ∈ range (dn (z / 2)), y i * a i) - scR * (scR * quad (dn (z / 2)) (Rb z) y) -/ linarith [mul_le_mul_of_nonneg_left R r.le]
theorem reix (h : Pair.Facts) (f : ℕ → ℕ → ℝ) : ∑ p ∈ range (MM), ∑ q ∈ range (MM), f p q = ∑ g ∈ range (4), ∑ i ∈ range (dn g), wt g i/2*(f (dp g i) (dq g i)+f (dq g i) (dp g i)) := by
  trans ∑ a ∈ range MM ×ˢ range MM, ∑ g ∈ range (4), ∑ i ∈ range (dn g), (((if dp g i=a.1 ∧ dq g i=a.2 then wt g i else 0)+(if dq g i=a.1 ∧ dp g i=a.2 then wt g i else 0):ℕ):ℝ)*(f a.1 a.2/2)
  --> ⊢ … = ∑ a ∈ range MM ×ˢ range MM, ∑ g ∈ range 4, ∑ i ∈ range (dn g), ↑((if dp g i = a.1 ∧ dq g i = a.2 then wt g i else 0) + if dq g i = a.1 ∧ dp g i = a.2 then wt g i else 0) * (f a.1 a.2 / 2)
  · rw [sum_product]; refine sum_congr rfl fun p hp => sum_congr rfl fun q hq => ?_
    --> p : ℕ;  hp : p ∈ range MM;  q : ℕ;  hq : q ∈ range MM
    --> ⊢ f p q = ∑ g ∈ range 4, ∑ i ∈ range (dn g), ↑((if dp g i = (p, q).1 ∧ dq g i = (p, q).2 then wt g i else 0) + if dq g i = (p, q).1 ∧ dp g i = (p, q).2 then wt g i else 0) * (f (p, q).1 (p, q).2 / 2)
    simp only [← sum_mul, ← Nat.cast_sum, h.1 p (mem_range.1 hp) q (mem_range.1 hq)]; push_cast; /-> ⊢ f p q = 2 * (f p q / 2) -/ ring
  --> ⊢ ∑ a ∈ range MM ×ˢ range MM, ∑ g ∈ range 4, ∑ i ∈ range (dn g), ↑((if dp g i = a.1 ∧ dq g i = a.2 then wt g i else 0) + if dq g i = a.1 ∧ dp g i = a.2 then wt g i else 0) * (f a.1 a.2 / 2) = …
  rw [← sum_comm]; refine sum_congr rfl fun g hg => ?_
  --> g : ℕ;  hg : g ∈ range 4
  --> ⊢ ∑ y ∈ range MM ×ˢ range MM, ∑ i ∈ range (dn g), ↑((if dp g i = y.1 ∧ dq g i = y.2 then wt g i else 0) + if dq g i = y.1 ∧ dp g i = y.2 then wt g i else 0) * (f y.1 y.2 / 2) = …
  rw [← sum_comm]; refine sum_congr rfl fun i hi => ?_
  --> i : ℕ;  hi : i ∈ range (dn g)  ⊢ ∑ y ∈ range MM ×ˢ range MM, … = …
  obtain ⟨a,b,-⟩ := h.2.1 g (mem_range.1 hg) i (mem_range.1 hi)
  --> a : dp g i < MM;  b : dq g i < MM
  simp [sum_product, add_mul, sum_add_distrib, ite_and, a, b]; /-> ⊢ ↑(wt g i) * (f (dp g i) (dq g i) / 2) + ↑(wt g i) * (f (dq g i) (dp g i) / 2) = … -/ ring
theorem gp_comm (p q) : gp p q=gp q p := by simp only [gp, gx, add_comm]
theorem gx_ex {p q r s} (h : gp p r=gp q s) : gp p q=gp r s := (by decide : ∀ p q r s : Fin 4, gx p r=gx q s → gx p q=gx r s) ⟨_, og_lt 0 p⟩ ⟨_, og_lt 0 q⟩ ⟨_, og_lt 0 r⟩ ⟨_, og_lt 0 s⟩ h
theorem Zf_zero {p q r s} (h : gp p q≠gp r s) : Zf p q r s=0 := by
  have a : gp p r≠gp s q := fun e => h (gx_ex (e.trans (gp_comm ..)))
  have b : gp p s≠gp r q := fun e => h ((gx_ex (e.trans (gp_comm ..))).trans (gp_comm ..))
  simp only [Zf, XX, a, b, h.symm, false_and, if_false]
  --> ⊢ 0 - 2 * 0 - 0 + 0 + dl q s * La p r = 0
  by_cases e : q=s
  --> e : q = s
  · have c : og 0 p≠og 0 r := fun k => h (by simp only [gp,k,e])
    have d : p≠r := fun k => c (by rw [k])
    simp [La,XA,XB,dl,c,d]
  --> e : ¬q = s
  · simp [dl,e]
theorem Z2_eq (h : Pair.Facts) (A : ℕ → ℕ → ℝ) : (S4 fun p q r s => Z2 p q r s*(A p q*A r s)) = ∑ z ∈ range (8), quad (dn (z/2)) (Zb z) fun i => A (dp (z/2) i) (dq (z/2) i)+sg z*A (dq (z/2) i) (dp (z/2) i) := by
  rw [S4, reix h, sum2 4]; refine sum_congr rfl fun g hg => ?_
  --> g : ℕ;  hg : g ∈ range 4  ⊢ (long)
  simp only [reix h]
  simp only [quad, Zb, show 2*g/2=g by omega, show (2*g+1)/2=g by omega, ← sum_add_distrib]
  refine sum_congr rfl fun i hi => ?_
  --> i : ℕ;  hi : i ∈ range (dn g)  ⊢ (long)
  rw [sum_eq_single_of_mem g hg, mul_sum]
  · sc; simp [sg, Z2]; /-> a✝ : x✝ ∈ range (dn g)  ⊢ (long) -/ ring
  intro k hk n; refine sum_eq_zero fun j hj => ?_
  --> k : ℕ;  hk : k ∈ range 4;  n : k ≠ g;  j : ℕ;  hj : j ∈ range (dn k)
  --> ⊢ ↑(wt k j) / 2 * (Z2 (dp g i) (dq g i) (dp k j) (dq k j) * (A (dp g i) (dq g i) * A (dp k j) (dq k j)) + Z2 (dp g i) (dq g i) (dq k j) (dp k j) * (A (dp g i) (dq g i) * A (dq k j) (dp k j))) + ↑(wt k j) / 2 * (Z2 (dq g i) (dp g i) (dp k j) (dq k j) * (A (dq g i) (dp g i) * A (dp k j) (dq k j)) + Z2 (dq g i) (dp g i) (dq k j) (dp k j) * (A (dq g i) (dp g i) * A (dq k j) (dp k j))) = 0
  have a := (h.2.1 g (mem_range.1 hg) i (mem_range.1 hi)).2.2
  --> a : gp (dp g i) (dq g i) = g
  have b := (h.2.1 k (mem_range.1 hk) j (mem_range.1 hj)).2.2
  --> b : gp (dp k j) (dq k j) = k
  have := gp_comm (dp g i) (dq g i); have := gp_comm (dp k j) (dq k j)
  --> this✝ : gp (dp g i) (dq g i) = gp (dq g i) (dp g i)
  --> this : gp (dp k j) (dq k j) = gp (dq k j) (dp k j)
  simp (disch := omega) only [Z2, Zf_zero]; /-> ⊢ ↑(wt k j) / 2 * ((0 + 0) * … + (0 + 0) * …) + ↑(wt k j) / 2 * ((0 + 0) * … + (0 + 0) * …) = 0 -/ simp
def pp (p q : ℕ) (y : Config 2) := orb 0 CA p (y 0)*orb 0 CA q (y 1)
@[fun_prop] theorem pp_r (p q) : Rapid (pp p q) := (orb_t ..).rapid.pair (orb_t ..).rapid
def K2 (y : Config 2) := KS 2 (y 0-y 1)
@[fun_prop] theorem K2_s : Slow K2 := (KS_s 2).comp (by fun_prop)
theorem pp_int (p q r s) : ∫ y, K2 y*pp p q y*pp r s y = Ler p r q s := by
  rw [(integral_two_particles (by fun_prop)).1, Ler_eq, EE]; ic x; ic y; simp [K2,pp]; /-> x y : Space  ⊢ KS 2 (x - y) * (orb 0 CA p x * orb 0 CA q y) * (orb 0 CA r x * orb 0 CA s y) = orb 0 CA p x * orb 0 CA r x * (orb 0 CA q y * orb 0 CA s y) * KS 2 (x - y) -/ ring
def vv (z i : ℕ) (y : Config 2) := pp (dp (z/2) i) (dq (z/2) i) y+sg z*pp (dq (z/2) i) (dp (z/2) i) y
@[fun_prop] theorem vv_r (z i) : Rapid (vv z i) := by unfold vv; /-> ⊢ Rapid fun y => pp (dp (z / 2) i) (dq (z / 2) i) y + sg z * pp (dq (z / 2) i) (dp (z / 2) i) y -/ fun_prop
theorem vv_int (h : Pair.Facts) {z w i j} (hz : z<8) (hw : w<8) (hi : i < dn (z/2)) (hj : j < dn (w/2)) : ∫ y, K2 y*vv z i y*vv w j y = if z=w then Rb z i j else 0 := by
  have a := (h.2.1 _ (by omega) i hi).2.2; have b := (h.2.1 _ (by omega) j hj).2.2
  --> a : gp (dp (z / 2) i) (dq (z / 2) i) = z / 2;  b : gp (dp (w / 2) j) (dq (w / 2) j) = w / 2
  have c (p q r s) : Ler p q r s=Ler r s p q := by simp only [Ler_eq]; /-> ⊢ EE (0 + 2) (orb 0 CA p) (orb 0 CA q) (orb 0 CA r) (orb 0 CA s) = EE (0 + 2) (orb 0 CA r) (orb 0 CA s) (orb 0 CA p) (orb 0 CA q) -/ exact EE_comm (orb_t ..) (orb_t ..) (orb_t ..) (orb_t ..) _
  have e (k a b c d s t : ℝ) : k*(a+s*b)*(c+t*d) = k*a*c+t*(k*a*d)+s*(k*b*c)+(s*t)*(k*b*d) := by ring
  simp only [vv,e]; isplit; simp only [pp_int, c (dq (z/2) i) _ _ _]
  --> ⊢ Ler (dp (z / 2) i) (dp (w / 2) j) (dq (z / 2) i) (dq (w / 2) j) + sg w * Ler (dp (z / 2) i) (dq (w / 2) j) (dq (z / 2) i) (dp (w / 2) j) + sg z * Ler (dp (z / 2) i) (dq (w / 2) j) (dq (z / 2) i) (dp (w / 2) j) + sg z * sg w * Ler (dp (z / 2) i) (dp (w / 2) j) (dq (z / 2) i) (dq (w / 2) j) = if z = w then Rb z i j else 0
  by_cases k : z/2=w/2
  --> k : z / 2 = w / 2
  · simp only [Rb, ← k, sg]; split_ifs <;> first | omega | ring
  --> k : ¬z / 2 = w / 2
  have Z {p q r s} (h : gp p q≠gp r s) : Ler p r q s=0 := if_neg fun e => h (gx_ex e)
  rw [Z (by omega), Z (by rw [gp_comm (dq _ _)]; omega), if_neg (by omega)]; /-> ⊢ 0 + sg w * 0 + sg z * 0 + sg z * sg w * 0 = 0 -/ simp
theorem pairB (K : Kern.Facts) (h : Pair.Facts) {u : Config 2 → ℝ} (hu : Test u) : (S4 fun p q r s => Z2 p q r s*((∫ y, pp p q y*u y)*∫ y, pp r s y*u y)) ≤ ∫ y, (1/‖y 0-y 1‖+0.01)*u y^2 := by
  rw [Z2_eq h]
  --> ⊢ (∑ z ∈ range 8, quad (dn (z / 2)) (Zb z) fun i => (∫ (y : Config 2), pp (dp (z / 2) i) (dq (z / 2) i) y * u y) + sg z * ∫ (y : Config 2), pp (dq (z / 2) i) (dp (z / 2) i) y * u y) ≤ …
  choose! Y H using fun z hz => blk h z hz fun i => ∫ y, vv z i y*u y
  --> Y : ℕ → ℕ → ℝ
  --> H : ∀ z < 8, (quad (dn (z / 2)) (Zb z) fun i => ∫ (y : Config 2), vv z i y * u y) ≤ (2 * ∑ i ∈ range (dn (z / 2)), Y z i * ∫ (y : Config 2), vv z i y * u y) - quad (dn (z / 2)) (Rb z) (Y z)
  have e z i : (∫ y, pp (dp (z/2) i) (dq (z/2) i) y*u y)+sg z*(∫ y, pp (dq (z/2) i) (dp (z/2) i) y*u y) = ∫ y, vv z i y*u y := by simp only [vv, add_mul, mul_assoc]; /-> ⊢ … = ∫ (y : Config 2), pp (dp (z / 2) i) (dq (z / 2) i) y * u y + sg z * (pp (dq (z / 2) i) (dp (z / 2) i) y * u y) -/ isplit
  simp only [e]; refine (sum_le_sum fun z hz => H z (mem_range.1 hz)).trans ?_
  --> ⊢ ∑ i ∈ range 8, ((2 * ∑ i_1 ∈ range (dn (i / 2)), Y i i_1 * ∫ (y : Config 2), vv i i_1 y * u y) - quad (dn (i / 2)) (Rb i) (Y i)) ≤ …
  let T := (range 8).sigma fun z => range (dn (z/2))
  have : ∫ y, 2*(∑ a ∈ T, Y a.1 a.2*(vv a.1 a.2 y*u y))-(∑ a ∈ T, Y a.1 a.2*(K2 y*vv a.1 a.2 y))*(∑ a ∈ T, Y a.1 a.2*vv a.1 a.2 y) ≤ ∫ y, (1/‖y 0-y 1‖+0.01)*u y^2 := by
    refine integral_mono_ae (by fun_prop) (by fun_prop) (ae_distinct.mono fun y hy => ?_)
    --> y : Config 2;  hy : ∀ (i j : Fin 2), i ≠ j → y i ≠ y j
    --> ⊢ (fun y => …) y ≤ (fun y => (1 / ‖y 0 - y 1‖ + 1e-2) * u y ^ 2) y
    have k : 1 ≤ K2 y*_ := kernR K (norm_pos_iff.2 (sub_ne_zero.2 (hy 0 1 (by simp))))
    --> k : 1 ≤ K2 y * (1 / ‖y 0 - y 1‖ + 1e-2)
    have w : 0<1/‖y 0-y 1‖+0.01 := by positivity
    simp only [mul_left_comm _ (K2 y), ← mul_sum]; simp only [← mul_assoc, ← sum_mul]
    --> ⊢ (2 * ∑ i ∈ T, Y i.fst i.snd * vv i.fst i.snd y) * u y - (K2 y * ∑ i ∈ T, Y i.fst i.snd * vv i.fst i.snd y) * … ≤ (1 / ‖y 0 - y 1‖ + 1e-2) * u y ^ 2
    generalize ∑ a ∈ T, Y a.1 a.2*vv a.1 a.2 y = g; generalize 1/‖y 0-y 1‖+0.01 = W at *
    --> g W : ℝ;  k : 1 ≤ K2 y * W;  w : 0 < W  ⊢ 2 * g * u y - K2 y * g * g ≤ W * u y ^ 2
    refine le_of_mul_le_mul_left ?_ w
    --> ⊢ W * (2 * g * u y - K2 y * g * g) ≤ W * (W * u y ^ 2)
    nlinarith [sq_nonneg (W*u y-g), mul_le_mul_of_nonneg_left k (sq_nonneg g)]
  refine le_trans (le_of_eq ?_) this
  --> ⊢ … = ∫ (y : Config 2), 2 * ∑ a ∈ T, Y a.fst a.snd * (vv a.fst a.snd y * u y) - (∑ a ∈ T, Y a.fst a.snd * (K2 y * vv a.fst a.snd y)) * ∑ a ∈ T, Y a.fst a.snd * vv a.fst a.snd y
  isplit; rw [integral_sum_mul_sum _ _ _ _ (by intros; /-> i✝ : (_ : ℕ) × ℕ;  a✝¹ : i✝ ∈ T;  j✝ : (_ : ℕ) × ℕ;  a✝ : j✝ ∈ T  ⊢ Integrable (fun x => K2 x * vv i✝.fst i✝.snd x * vv j✝.fst j✝.snd x) volume -/ fun_prop)]
  --> ⊢ … = (2 * ∑ x ∈ T, Y x.fst x.snd * ∫ (a : Config 2), vv x.fst x.snd a * u a) - ∑ i ∈ T, ∑ j ∈ T, (Y i.fst i.snd * ∫ (x : Config 2), K2 x * vv i.fst i.snd x * vv j.fst j.snd x) * Y j.fst j.snd
  simp only [T, sum_sigma, sum_sub_distrib, ← mul_sum _ _ (2:ℝ)]; congr 1
  --> ⊢ ∑ x ∈ range 8, quad (dn (x / 2)) (Rb x) (Y x) = ∑ x ∈ range 8, ∑ x_1 ∈ range (dn (x / 2)), ∑ x_2 ∈ range 8, ∑ x_3 ∈ range (dn (x_2 / 2)), (Y x x_1 * ∫ (x_4 : Config 2), K2 x_4 * vv x x_1 x_4 * vv x_2 x_3 x_4) * Y x_2 x_3
  refine sum_congr rfl fun z hz => sum_congr rfl fun i hi => ?_
  --> z : ℕ;  hz : z ∈ range 8;  i : ℕ;  hi : i ∈ range (dn (z / 2))
  --> ⊢ ∑ j ∈ range (dn (z / 2)), Y z i * Rb z i j * Y z j = ∑ x ∈ range 8, ∑ x_1 ∈ range (dn (x / 2)), (Y z i * ∫ (x_2 : Config 2), K2 x_2 * vv z i x_2 * vv x x_1 x_2) * Y x x_1
  have V {w j} (hw : w ∈ range 8) (hj : j ∈ range (dn (w/2))) := vv_int h (mem_range.1 hz) (mem_range.1 hw) (mem_range.1 hi) (mem_range.1 hj)
  --> V : ∀ {w j : ℕ}, w ∈ range 8 → j ∈ range (dn (w / 2)) → ∫ (y : Config 2), K2 y * vv z i y * vv w j y = if z = w then Rb z i j else 0
  rw [sum_eq_single_of_mem z hz fun w hw n => sum_eq_zero fun j hj => by simp [V hw hj, n.symm]]
  --> ⊢ … = ∑ x ∈ range (dn (z / 2)), (Y z i * ∫ (x_1 : Config 2), K2 x_1 * vv z i x_1 * vv z x x_1) * Y z x
  exact sum_congr rfl fun j hj => by simp [V hz hj]
end CN
end
end

-- Module Low
def Low.Facts : Prop :=
  (Numerics.psd Numerics.«MM» fun «p» «q» : ℕ => (((0.999988 : ℝ) * (Numerics.«hh» «p» «q»)) - (Numerics.«Yf» «p» «q»))) ∧
  True
section
noncomputable section
namespace CN
open QM Numerics Finset
theorem lift1 (K : Kern.Facts) (h : One.Facts) {ψ} (hψ : Test ψ) (I : ∀ x, ψ x≠0 → ∀ i : Fin 8, x i ∈ region) (i) :
    0.999988*((∑ p ∈ range (MM), ∑ q ∈ range (MM), hh p q*rdm₁ ψ i (ph p) (ph q))-3.25*∫ x, ψ x^2) ≤ (∫ x, gradSqOf i ψ x)/2+∫ x, vn (x i)*ψ x^2 := by
  have w p : Weight (ph p) := (orb_t ..).slow.weight
  have a := ((Slice.Lifts.sum (range MM) fun p _ => Slice.Lifts.sum (range MM) fun q _ => ((Slice.one i).lifts_overlaps hψ.rapid (w p) (w q)).const_mul (hh p q)).sub (((Slice.one i).lifts_sq hψ.rapid).const_mul 3.25)).const_mul 0.999988
  --> a : (Slice.one i).Lifts ψ (fun u => 0.999988 * (∑ a ∈ range MM, ∑ a_1 ∈ range MM, hh a a_1 * ((∫ (y : Space), ph a y * u y) * ∫ (y : Space), ph a_1 y * u y) - 3.25 * ∫ (y : Space), u y ^ 2)) (0.999988 * (∑ a ∈ range MM, ∑ a_1 ∈ range MM, hh a a_1 * (Slice.one i).rdm ψ (ph a) (ph a_1) - 3.25 * ∫ (x : Config 8), ψ x ^ 2))
  have := a.le (((lifts_gradSq hψ i (Weight.const 1)).div_const 2).add ((Slice.one i).lifts_mean hψ.rapid vn_w)) fun x => by
    --> x : Config 8
    --> ⊢ 0.999988 * (∑ a ∈ range MM, ∑ a_1 ∈ range MM, hh a a_1 * ((∫ (y : Space), ph a y * (fun y => ψ ((Slice.one i).put x y)) y) * ∫ (y : Space), ph a_1 y * (fun y => ψ ((Slice.one i).put x y)) y) - 3.25 * ∫ (y : Space), (fun y => ψ ((Slice.one i).put x y)) y ^ 2) ≤ (∫ (y : Space), 1 * gradSq (fun y => ψ ((Slice.one i).put x y)) y) / 2 + ∫ (y : Space), vn y * (fun y => ψ ((Slice.one i).put x y)) y ^ 2
    simp only [one_mul]
    --> ⊢ 0.999988 * (∑ x_1 ∈ range MM, ∑ x_2 ∈ range MM, hh x_1 x_2 * ((∫ (y : Space), ph x_1 y * ψ ((Slice.one i).put x y)) * ∫ (y : Space), ph x_2 y * ψ ((Slice.one i).put x y)) - 3.25 * ∫ (y : Space), ψ ((Slice.one i).put x y) ^ 2) ≤ (∫ (y : Space), …) / 2 + ∫ (y : Space), vn y * ψ ((Slice.one i).put x y) ^ 2
    refine le_trans (le_of_eq ?_) (oneB K h ((Slice.one i).test hψ x) fun y hy => by by_contra n; /-> y : Space;  hy : ¬|y.ofLp 0| < 1.1;  n : ¬ψ ((Slice.one i).put x y) = 0  ⊢ False -/ exact hy (by simpa [region] using I _ n i))
    --> ⊢ … = 0.999988 * ((quad MM hh fun j => ∫ (x_1 : Space), ph j x_1 * ψ ((Slice.one i).put x x_1)) - 3.25 * ∫ (x_1 : Space), ψ ((Slice.one i).put x x_1) ^ 2)
    unfold quad; congr 2; sc; /-> x✝¹ : ℕ;  a✝¹ : x✝¹ ∈ range MM;  x✝ : ℕ;  a✝ : x✝ ∈ range MM  ⊢ hh x✝¹ x✝ * ((∫ (y : Space), ph x✝¹ y * ψ ((Slice.one i).put x y)) * ∫ (y : Space), ph x✝ y * ψ ((Slice.one i).put x y)) = (fun j => …) x✝¹ * hh x✝¹ x✝ * (fun j => ∫ (x_1 : Space), ph j x_1 * ψ ((Slice.one i).put x x_1)) x✝ -/ ring
  --> this : 0.999988 * (∑ a ∈ range MM, ∑ a_1 ∈ range MM, hh a a_1 * (Slice.one i).rdm ψ (ph a) (ph a_1) - 3.25 * ∫ (x : Config 8), ψ x ^ 2) ≤ (∫ (x : Config 8), 1 * gradSqOf i ψ x) / 2 + ∫ (x : Config 8), vn ((Slice.one i).get x) * ψ x ^ 2
  simpa using this
theorem lower (K : Kern.Facts) (h : One.Facts) (M : Many.Facts) (P : Pair.Facts) (F : Low.Facts) {ψ} (H : Sy.IsState ψ) : LB ≤ Sy.energy ψ := by
  obtain ⟨a,b,⟨pa,I⟩,n⟩ := H
  --> a : ContDiff ℝ (↑⊤) ψ;  b : HasCompactSupport ψ;  n : ∫ (x : Fin 8 → Space), ψ x ^ 2 = 1
  --> pa : (molecule 8 4 nuclei).Allowed ψ
  --> I : ∀ (x : Fin 8 → Space), ψ x ≠ 0 → ∀ (i : Fin 8), x i ∈ region
  have hψ : Test ψ := ⟨a,b⟩
  have pa : Pauli 4 ψ := pa
  have h0 p : 2*p/2=p := by omega
  have h1 p : (2*p+1)/2=p := by omega
  obtain ⟨m,e1,e2⟩ := exists_spinOrbitals (n := 2*MM) (·%2) (f := fun p => ph (p/2)) (by norm_num) pa hψ.rapid n (fun _ _ => (orb_t ..).rapid) (by
    --> ⊢ psd (2 * MM) fun p q => SpinOrbitals.δ p q - SpinOrbitals.δ (p % 2) (q % 2) * ∫ (y : Space), ph (p / 2) y * ph (q / 2) y
    refine psd_congr (psd_of_blocks (m := 2) (size := fun _ => MM) (fun _ _ => h.2.2.1.2) (·%2) (·/2) (by intros; omega)) fun i _ j _ => ?_
    --> i : ℕ;  x✝¹ : i < 2 * MM;  j : ℕ;  x✝ : j < 2 * MM
    --> ⊢ (if i % 2 = j % 2 then dl (i / 2) (j / 2) - aS (i / 2) (j / 2) else 0) = SpinOrbitals.δ i j - SpinOrbitals.δ (i % 2) (j % 2) * ∫ (y : Space), ph (i / 2) y * ph (j / 2) y
    simp only [aS_eq', dl, SpinOrbitals.δ]; /-> ⊢ (if i % 2 = j % 2 then (if i / 2 = j / 2 then 1 else 0) - ∫ (x : Space), ph (i / 2) x * ph (j / 2) x else 0) = (if i = j then 1 else 0) - (if i % 2 = j % 2 then 1 else 0) * ∫ (x : Space), ph (i / 2) x * ph (j / 2) x -/ split_ifs <;> first | omega | simp)
  --> m : SpinOrbitals (fun x => x % 2) (spinCount 8 4)
  --> e1 : ∀ p < 2 * MM, ∀ q < 2 * MM, p % 2 = q % 2 → m.γ p q = spinRdm₁ 4 ψ (p % 2) (ph (p / 2)) (ph (q / 2))
  --> e2 : ∀ p < 2 * MM, ∀ q < 2 * MM, ∀ r < 2 * MM, ∀ s < 2 * MM, p % 2 = r % 2 → q % 2 = s % 2 → m.Γ p q r s = spinRdm₂ 4 ψ (p % 2) (q % 2) (ph (p / 2)) (ph (q / 2)) (ph (r / 2)) (ph (s / 2))
  have G1 : ∑ p ∈ range (MM), ∑ q ∈ range (MM), hh p q*g1 m p q = ∑ i, ∑ p ∈ range (MM), ∑ q ∈ range (MM), hh p q*rdm₁ ψ i (ph p) (ph q) := by
    simp only [sum_comm (s := (univ : Finset (Fin 8))) (t := range _)]; sc; simp only [mem_range] at *
    --> x✝¹ x✝ : ℕ;  a✝¹ : x✝¹ < MM;  a✝ : x✝ < MM
    --> ⊢ hh x✝¹ x✝ * g1 m x✝¹ x✝ = ∑ x, hh x✝¹ x✝ * rdm₁ ψ x (ph x✝¹) (ph x✝)
    rw [← mul_sum, sum_by_spin 4, g1]; simp (disch := omega) only [e1]; /-> ⊢ hh x✝¹ x✝ * (spinRdm₁ 4 ψ (2 * x✝¹ % 2) (ph (2 * x✝¹ / 2)) (ph (2 * x✝ / 2)) + spinRdm₁ 4 ψ ((2 * x✝¹ + 1) % 2) (ph ((2 * x✝¹ + 1) / 2)) (ph ((2 * x✝ + 1) / 2))) = hh x✝¹ x✝ * ∑ s ∈ range 2, ∑ i with spin 4 i = s, rdm₁ ψ i (ph x✝¹) (ph x✝) -/ simp [h1, sum_range_succ, spinRdm₁]
  have G2 : (S4 fun p q r s => Z2 p q r s*g2 m p q r s) = ∑ a ∈ range (2), ∑ b ∈ range (2), S4 fun p q r s => Z2 p q r s*spinRdm₂ 4 ψ a b (ph p) (ph q) (ph r) (ph s) := by
    simp only [sum_range_succ, sum_range_zero, zero_add, S4_add]; unfold S4; sc; simp only [mem_range] at *
    --> x✝³ x✝² x✝¹ x✝ : ℕ;  a✝³ : x✝³ < MM;  a✝² : x✝² < MM;  a✝¹ : x✝¹ < MM;  a✝ : x✝ < MM
    --> ⊢ Z2 x✝³ x✝² x✝¹ x✝ * g2 m x✝³ x✝² x✝¹ x✝ = Z2 x✝³ x✝² x✝¹ x✝ * spinRdm₂ 4 ψ 0 0 (ph x✝³) (ph x✝²) (ph x✝¹) (ph x✝) + Z2 x✝³ x✝² x✝¹ x✝ * spinRdm₂ 4 ψ 0 1 (ph x✝³) (ph x✝²) (ph x✝¹) (ph x✝) + (Z2 x✝³ x✝² x✝¹ x✝ * spinRdm₂ 4 ψ 1 0 (ph x✝³) (ph x✝²) (ph x✝¹) (ph x✝) + Z2 x✝³ x✝² x✝¹ x✝ * spinRdm₂ 4 ψ 1 1 (ph x✝³) (ph x✝²) (ph x✝¹) (ph x✝))
    simp (disch := omega) only [g2, e2]; simp [h1]; /-> ⊢ Z2 x✝³ x✝² x✝¹ x✝ * (… + … + … + …) = Z2 x✝³ x✝² x✝¹ x✝ * spinRdm₂ 4 ψ 0 0 (ph x✝³) (ph x✝²) (ph x✝¹) (ph x✝) + Z2 x✝³ x✝² x✝¹ x✝ * spinRdm₂ 4 ψ 0 1 (ph x✝³) (ph x✝²) (ph x✝¹) (ph x✝) + (Z2 x✝³ x✝² x✝¹ x✝ * spinRdm₂ 4 ψ 1 0 (ph x✝³) (ph x✝²) (ph x✝¹) (ph x✝) + Z2 x✝³ x✝² x✝¹ x✝ * spinRdm₂ 4 ψ 1 1 (ph x✝³) (ph x✝²) (ph x✝¹) (ph x✝)) -/ ring
  have Z : (S4 fun p q r s => Z2 p q r s*g2 m p q r s) = 2*S4 fun p q r s => Zf p q r s*g2 m p q r s := by
    simp only [Z2, add_mul, ← S4_add, two_mul]; congr 1; rw [s12, s34]; /-> ⊢ (S4 fun p q r s => Zf p q r s * g2 m q p s r) = S4 fun p q r s => Zf p q r s * g2 m p q r s -/ exact S4_c fun _ _ _ _ => by rw [g2_swap]
  have W : (S4 fun p q r s => Z2 p q r s*g2 m p q r s) ≤ ∑ i : Fin 8, ∑ j ∈ Iio i, ((∫ x, (1/‖x i-x j‖+0.01)*ψ x^2)+∫ x, (1/‖x j-x i‖+0.01)*ψ x^2) := by
    rw [G2, sum_pairs_by_spin 4 fun i j => ∫ x, (1/‖x i-x j‖+0.01)*ψ x^2]
    --> ⊢ (∑ a ∈ range 2, ∑ b ∈ range 2, S4 fun p q r s => Z2 p q r s * spinRdm₂ 4 ψ a b (ph p) (ph q) (ph r) (ph s)) ≤ ∑ s ∈ range 2, ∑ t ∈ range 2, ∑ i with spin 4 i = s, ∑ j with spin 4 j = t ∧ j ≠ i, ∫ (x : Fin 8 → Space), (1 / ‖x i - x j‖ + 1e-2) * ψ x ^ 2
    refine sum_le_sum fun s _ => sum_le_sum fun t _ => ?_
    --> s : ℕ;  x✝¹ : s ∈ range 2;  t : ℕ;  x✝ : t ∈ range 2
    --> ⊢ (S4 fun p q r s_1 => Z2 p q r s_1 * spinRdm₂ 4 ψ s t (ph p) (ph q) (ph r) (ph s_1)) ≤ …
    rw [S4_prod]
    --> ⊢ ∑ a ∈ range MM ×ˢ range MM, ∑ b ∈ range MM ×ˢ range MM, Z2 a.1 a.2 b.1 b.2 * spinRdm₂ 4 ψ s t (ph a.1) (ph a.2) (ph b.1) (ph b.2) ≤ …
    exact lift_pairs (w := fun y => 1/‖y 0-y 1‖+0.01) s t pa hψ (by fun_prop) (fun _ _ => ⟨(orb_t ..).rapid, (orb_t ..).rapid⟩) fun u hu _ => (S4_prod _).ge.trans (pairB K P hu)
  have e (i j : Fin 8) : (∫ x, (1/‖x i-x j‖+0.01)*ψ x^2)+(∫ x, (1/‖x j-x i‖+0.01)*ψ x^2) = 2*(∫ x, 1/‖x i-x j‖*ψ x^2)+0.02 := by
    have this (x : Config 8) := norm_sub_rev (x j) (x i)
    --> this : ∀ (x : Config 8), ‖x j - x i‖ = ‖x i - x j‖
    simp only [this, add_mul]; isplit; rw [n]; /-> ⊢ (∫ (a : Fin 8 → Space), 1 / ‖a i - a j‖ * ψ a ^ 2) + 1e-2 * 1 + ((∫ (a : Fin 8 → Space), 1 / ‖a i - a j‖ * ψ a ^ 2) + 1e-2 * 1) = (2 * ∫ (a : Fin 8 → Space), 1 / ‖a i - a j‖ * ψ a ^ 2) + 2e-2 -/ ring
  have c : ∑ i : Fin 8, ∑ j ∈ Iio i, (0.02:ℝ) = 0.56 := by simp [Fin.sum_univ_succ]; /-> ⊢ 2e-2 + ((1 + 1) * 2e-2 + ((1 + 1 + 1) * 2e-2 + ((1 + 1 + 1 + 1) * 2e-2 + ((1 + 1 + 1 + 1 + 1) * 2e-2 + ((1 + 1 + 1 + 1 + 1 + 1) * 2e-2 + (1 + 1 + 1 + 1 + 1 + 1 + 1) * 2e-2))))) = 0.56 -/ norm_num
  simp only [e] at W; simp only [sum_add_distrib, c, ← mul_sum] at W
  --> W : … ≤ (2 * ∑ i, ∑ i_1 < i, ∫ (x : Fin 8 → Space), 1 / ‖x i - x i_1‖ * ψ x ^ 2) + 0.56
  have O := sum_le_sum (s := univ) fun i _ => lift1 K h hψ I i
  --> O : ∑ i, 0.999988 * (∑ p ∈ range MM, ∑ q ∈ range MM, hh p q * rdm₁ ψ i (ph p) (ph q) - 3.25 * ∫ (x : Config 8), ψ x ^ 2) ≤ ∑ i, ((∫ (x : Config 8), gradSqOf i ψ x) / 2 + ∫ (x : Config 8), vn (x i) * ψ x ^ 2)
  rw [← mul_sum, sum_sub_distrib, ← G1, sum_add_distrib, n] at O
  --> O : 0.999988 * (∑ p ∈ range MM, ∑ q ∈ range MM, hh p q * g1 m p q - ∑ x, 3.25 * 1) ≤ ∑ x, (∫ (x_1 : Config 8), gradSqOf x ψ x_1) / 2 + ∑ x, ∫ (x_1 : Config 8), vn (x_1 x) * ψ x_1 ^ 2
  simp only [sum_const, card_univ, Fintype.card_fin, nsmul_eq_mul, Nat.cast_ofNat] at O
  --> O : 0.999988 * (… - 8 * (3.25 * 1)) ≤ …
  have Y := cg m F.1
  --> Y : 0 ≤ ∑ p ∈ range MM, ∑ q ∈ range MM, (0.999988 * hh p q - Yf p q) * g1 m p q
  simp only [sub_mul, sum_sub_distrib, mul_assoc, ← mul_sum] at Y
  --> Y : 0 ≤ 0.999988 * ∑ i ∈ range MM, ∑ i_1 ∈ range MM, hh i i_1 * g1 m i i_1 - ∑ x ∈ range MM, ∑ x_1 ∈ range MM, Yf x x_1 * g1 m x x_1
  rw [Sy_energy hψ, n, LB]; /-> ⊢ 42 / 1.1 - 26 * 0.999988 - 0.28 - Cf ≤ ∑ i, (∫ (x : Config 8), gradSqOf i ψ x) / 2 + ((42 / 1.1 * 1 + ∑ i, ∫ (x : Fin 8 → Space), vn (x i) * ψ x ^ 2) + ∑ i, ∑ j < i, ∫ (x : Fin 8 → Space), 1 / ‖x i - x j‖ * ψ x ^ 2) -/ linarith [sos m M]
end CN
end
end

-- Module Main
def Main.Facts : Prop :=
  (((-(79.90592 : ℝ)) ≤ Numerics.«LB») ∧ ((Numerics.«UB») ≤ (-(79.58756 : ℝ)))) ∧
  True
theorem Facts.Kern (h : _root_.Facts) : Kern.Facts :=
  ⟨h.1, h.2.1, h.2.2.1, h.2.2.2.1, h.2.2.2.2.1, h.2.2.2.2.2.1, h.2.2.2.2.2.2.1, trivial⟩
theorem Facts.Dets (h : _root_.Facts) : Dets.Facts :=
  ⟨h.2.2.2.2.2.2.2.1, h.2.2.2.2.2.2.2.2.1, h.2.2.2.2.2.2.2.2.2.1, trivial⟩
theorem Facts.Up (h : _root_.Facts) : Up.Facts := …  -- left out, as it's much like another proof
theorem Facts.Many (h : _root_.Facts) : Many.Facts :=
  ⟨h.2.2.2.2.2.2.2.2.2.2.2.2.2.2.1, h.2.2.2.2.2.2.2.2.2.2.2.2.2.2.2.1, trivial⟩
theorem Facts.One (h : _root_.Facts) : One.Facts := …  -- left out, as it's much like another proof
theorem Facts.Pair (h : _root_.Facts) : Pair.Facts := …  -- left out, as it's much like another proof
theorem Facts.Low (h : _root_.Facts) : Low.Facts :=
  ⟨h.2.2.2.2.2.2.2.2.2.2.2.2.2.2.2.2.2.2.2.2.2.2.2.2.2.2.1, trivial⟩
theorem Facts.Main (h : _root_.Facts) : Main.Facts :=
  ⟨h.2.2.2.2.2.2.2.2.2.2.2.2.2.2.2.2.2.2.2.2.2.2.2.2.2.2.2.1, trivial⟩
section
noncomputable section
namespace CN
open QM Numerics Finset
end CN
end
theorem main : Facts → Claim (-79.90592) ∧ ¬Claim (-79.58756) := fun h => by
  --> ⊢ Claim (-79.90592) ∧ ¬Claim (-79.58756)
  obtain ⟨R,u⟩ := CN.upper h.Kern h.Dets h.Up
  --> R : QM.Regular CN.Sy;  u : CN.Sy.groundEnergy < Numerics.UB
  exact ⟨R.le_groundEnergy_iff_states.2 fun ψ H => h.Main.1.1.trans (CN.lower h.Kern h.One h.Many h.Pair h.Low H), not_le.2 (u.trans_le h.Main.1.2)⟩
end
```
